# Energy of the cluster BeH₃⁺: bounds proved in Lean

## Problem

I want rigorous lower and upper bounds on the ground-state energy of the cluster BeH₃⁺, in hartree. It has 6 electrons, whose total spin is free. The Hamiltonian is the nonrelativistic Coulomb one, with fixed point nuclei, and the energy includes their repulsion. The Lean file below gives their positions in bohr.

## Result

The exact value is between -16.195596 and -16.149370. The bounds differ by 0.29% of the size of the lower one.

## The claim in Lean 4

```lean
import Mathlib

open MeasureTheory

abbrev Space := EuclideanSpace ℝ (Fin 3)

/-- `N` quantum particles: their masses, their potential energy, and a condition on their wave function. -/
structure Particles (N : ℕ) where
  mass : Fin N → ℝ
  potential : (Fin N → Space) → ℝ
  Allowed : ((Fin N → Space) → ℝ) → Prop

def Particles.IsState {N : ℕ} (S : Particles N) (ψ : (Fin N → Space) → ℝ) : Prop :=
  ContDiff ℝ (⊤ : ℕ∞) ψ ∧ HasCompactSupport ψ ∧ S.Allowed ψ ∧ ∫ x, ψ x ^ 2 = 1

noncomputable def kinetic {N : ℕ} (mass : Fin N → ℝ) (ψ : (Fin N → Space) → ℝ)
    (x : Fin N → Space) : ℝ :=
  ∑ i, ∑ k, fderiv ℝ ψ x (Pi.single i (EuclideanSpace.single k 1)) ^ 2 / (2 * mass i)

noncomputable def Particles.energy {N : ℕ} (S : Particles N) (ψ : (Fin N → Space) → ℝ) : ℝ :=
  ∫ x, (kinetic S.mass ψ x + S.potential x * ψ x ^ 2)

noncomputable def Particles.groundEnergy {N : ℕ} (S : Particles N) : ℝ :=
  sInf (S.energy '' {ψ | S.IsState ψ})

/-- The Pauli principle for electrons, of which the first `up` have spin up and the rest spin down. -/
def Pauli {N : ℕ} (up : ℕ) (ψ : (Fin N → Space) → ℝ) : Prop :=
  ∀ i j : Fin N, i ≠ j → (i.val < up ↔ j.val < up) → ∀ x, ψ (x ∘ Equiv.swap i j) = -ψ x

/-- The Coulomb energy of electrons at `x`, among nuclei given as (charge, position). -/
noncomputable def coulomb {N : ℕ} (nuclei : List (ℝ × Space)) (x : Fin N → Space) : ℝ :=
  ∑ i, ((∑ j ∈ Finset.Iio i, 1 / ‖x i - x j‖) - (nuclei.map fun n => n.1 / ‖x i - n.2‖).sum)

/-- The Coulomb repulsion of the nuclei, with each pair counted once. -/
noncomputable def nuclearRepulsion : List (ℝ × Space) → ℝ
  | [] => 0
  | n :: rest => (rest.map fun m => n.1 * m.1 / ‖n.2 - m.2‖).sum + nuclearRepulsion rest

/-- `N` electrons, `up` of them with spin up, among fixed nuclei. -/
noncomputable def molecule (N up : ℕ) (nuclei : List (ℝ × Space)) : Particles N where
  mass _ := 1
  potential x := coulomb nuclei x + nuclearRepulsion nuclei
  Allowed := Pauli up

/-- The same particles, with a further condition on their wave function. -/
def Particles.restrict {N : ℕ} (S : Particles N) (P : ((Fin N → Space) → ℝ) → Prop) : Particles N :=
  { S with Allowed := fun ψ => S.Allowed ψ ∧ P ψ }

/-- The same particles, with `V` added to their potential energy. -/
def Particles.perturb {N : ℕ} (S : Particles N) (V : (Fin N → Space) → ℝ) : Particles N :=
  { S with potential := fun x => S.potential x + V x }

/-- The energy levels, by the min-max principle. They are counted from 0, with multiplicity. -/
noncomputable def Particles.level {N : ℕ} (S : Particles N) (k : ℕ) : ℝ :=
  sInf {E | ∃ ψ : Fin (k + 1) → (Fin N → Space) → ℝ, ∀ c : Fin (k + 1) → ℝ, ∑ a, c a ^ 2 = 1 →
    S.IsState (∑ a, c a • ψ a) ∧ S.energy (∑ a, c a • ψ a) ≤ E}

noncomputable def mean {N : ℕ} (f ψ : (Fin N → Space) → ℝ) : ℝ :=
  ∫ x, f x * ψ x ^ 2

/-- The value of `A` in the ground state, or its least value if there are several: the lower limit of
`A ψ` as the energy of `ψ` tends to the lowest. -/
noncomputable def Particles.groundValue {N : ℕ} (S : Particles N) (A : ((Fin N → Space) → ℝ) → ℝ) : ℝ :=
  sSup {a | ∃ ε > 0, ∀ ψ, S.IsState ψ → S.energy ψ ≤ S.groundEnergy + ε → a ≤ A ψ}

noncomputable def nuclei : List (ℝ × Space) :=
  [(4, !₂[0, 0, 0.517]), (1, !₂[0, -0.737, -2.522]), (1, !₂[0, 0.737, -2.522]),
   (1, !₂[0, 0, 2.978])]

noncomputable def quantity : ℝ :=
  (molecule 6 3 nuclei).groundEnergy

def Claim (bound : ℝ) : Prop :=
  bound ≤ quantity
```

## Numerical facts

These assertions were checked in ball arithmetic. The proof assumes them, as the proposition `Facts` about exact real numbers, with their definitions in the namespace `Numerics`. A body of `...` stands for an array in the certificate.

```python
# Left out here: 103 repetitive lines, which define qm_gauss_derivative, qm_gauss_coefficient, qm_boys_down, qm_hermite_coulomb, qm_expansion, qm_product, qm_overlap, qm_slopes, qm_triple, qm_avg_inv, qm_avg_inv_sq, qm_avg_sq_div and more.

def b_norm(a: Real) -> Real:
    return sqrt(pi / a) ** 3
# the mean of 1/r in a normal distribution of width s at squared distance d
def b_inv(s: Real, d: Real) -> Real:
    return erf(sqrt(d / s)) / sqrt(d) if 0.000000000000000012345 < d else 2 / sqrt(pi * s) * boys(0, d / s)
def b_lin(s: Real, d: Real) -> Real:
    return (d + s / 2) * b_inv(s, d) + s / sqrt(pi * s) * exp(-(d / s))
def b_exp(a: Real, s: Real, d: Real) -> Real:
    t = 1 / (1 + a * s)
    return sqrt(t) ** 3 * exp(-(a * t) * d)
def b_Z(a: Nat) -> Real:
    return real(4) if a == 0 else real(1)
def b_R(a: Nat, k: Nat) -> Real:
    return (real(0) if k == 0 else (real(-0.737) if a == 1 else real(0.737) if a == 2 else real(0)) if k == 1
        else real(0.517) if a == 0 else real(2.978) if a == 3 else real(-2.522))
b_rep = sum(b_Z(a) * b_Z(b) / sqrt(sum((b_R(a, k) - b_R(b, k)) ** 2 for k in range(3))) for a in range(4) for b in range(a))
# Primitive Gaussians
def b_np() -> Nat: ...
def b_a(i: Nat) -> Real: ...
def b_x(i: Nat, k: Nat) -> Real: ...
def b_ex(i: Nat) -> Real:
    return b_a(i) if 0 < b_a(i) else 1
def b_d(i: Nat, j: Nat) -> Real:
    return sum((b_x(i, k) - b_x(j, k)) ** 2 for k in range(3))
@table(b_np(), b_np())
def b_s(i: Nat, j: Nat) -> Real:
    return 1 / (b_ex(i) + b_ex(j))
@table(b_np(), b_np())
def b_S(i: Nat, j: Nat) -> Real:
    return exp(-(b_ex(i) * b_ex(j) * b_s(i, j)) * b_d(i, j)) * b_norm(b_ex(i) + b_ex(j))
@table(b_np(), b_np(), 3)
def b_P(i: Nat, j: Nat, k: Nat) -> Real:
    return (b_ex(i) * b_x(i, k) + b_ex(j) * b_x(j, k)) * b_s(i, j)
def b_T(i: Nat, j: Nat) -> Real:
    m = b_ex(i) * b_ex(j) * b_s(i, j)
    return b_S(i, j) * m * (3 - 2 * m * b_d(i, j))
def b_dn(A: Nat, i: Nat, j: Nat) -> Real:
    return sum((b_P(i, j, k) - b_R(A, k)) ** 2 for k in range(3))
def b_dd(a: Nat, c: Nat, b: Nat, d: Nat) -> Real:
    return sum((b_P(a, c, k) - b_P(b, d, k)) ** 2 for k in range(3))
# Symmetry-adapted combinations
def b_fn(i: Nat) -> Nat: ...
def b_fi(i: Nat, g: Nat) -> Nat: ...
def b_fc(i: Nat, g: Nat) -> Real: ...

def e_size() -> Nat: ...
@table(e_size())
def e_A(k: Nat) -> Nat:
    return 0 if k == 0 else e_A(k - 1) + (1 if (e_A(k - 1) + 1) * (e_A(k - 1) + 2) // 2 <= k else 0)
def e_t(i: Nat) -> Nat:
    return i * (i + 1) // 2
def e_B(k: Nat) -> Nat:
    return k - e_t(e_A(k))
def e_ix(i: Nat, j: Nat) -> Nat:
    return e_t(i) + j if j <= i else e_t(j) + i

def u_N() -> Nat: ...
def u_M() -> Nat: ...
def u_o() -> Nat: ...
def u_n(r: Nat) -> Nat: ...
def u_C(r: Nat, t: Nat) -> Real: ...
def u_J(r: Nat, t: Nat) -> Nat: ...
def u_fn(j: Nat) -> Nat: ...
def u_fc(j: Nat, g: Nat) -> Real: ...
def u_fi(j: Nat, g: Nat) -> Nat: ...
def u_D() -> Nat: ...
def u_a(d: Nat, i: Nat) -> Nat: ...
def u_c(d: Nat) -> Real: ...
def u_K(a: Nat, c: Nat, b: Nat, d: Nat) -> Real:
    return b_S(u_o() + a, u_o() + c) * b_S(u_o() + b, u_o() + d) * b_inv(b_s(u_o() + a, u_o() + c) + b_s(u_o() + b, u_o() + d), b_dd(u_o() + a, u_o() + c, u_o() + b, u_o() + d))
def u_p(m: Nat, i: Nat, j: Nat) -> Real:
    return b_S(i, j) if m == 0 else b_T(i, j) - sum(b_Z(A) * (b_S(i, j) * b_inv(b_s(i, j), b_dn(A, i, j))) for A in range(4))
@table(2, u_N(), u_N())
def u_q(m: Nat, i: Nat, j: Nat) -> Real:
    return sum(u_fc(i, g) * sum(u_fc(j, h) * u_p(m, u_o() + u_fi(i, g), u_o() + u_fi(j, h)) for h in range(u_fn(j))) for g in range(u_fn(i)))
@table(2, u_M(), u_M())
def u_r(m: Nat, i: Nat, j: Nat) -> Real:
    return sum(u_C(i, g) * sum(u_C(j, h) * u_q(m, u_J(i, g), u_J(j, h)) for h in range(u_n(j))) for g in range(u_n(i)))
@table(u_M(), u_M())
def u_W(i: Nat, j: Nat) -> Real:
    return u_r(0, j, i) - sum(u_W(k, j) * u_W(k, i) / u_W(k, k) for k in range(i))
@table(u_M(), u_M())
def v_C(i: Nat, p: Nat) -> Real:
    return ((real(1) if i == p else 0) - sum(u_W(k, i) / sqrt(u_W(k, k)) * v_C(k, p) for k in range(i))) / sqrt(u_W(i, i))
def v_n(r: Nat) -> Nat:
    return r + 1
def v_J(r: Nat, t: Nat) -> Nat:
    return t
assert all(0 < u_W(i, i) and all(p <= i or v_C(i, p) == 0 for p in range(u_M())) for i in range(u_M()))
@table(u_M(), u_M())
def u_h(i: Nat, j: Nat) -> Real:
    return sum(v_C(i, g) * sum(v_C(j, h) * u_r(1, g, h) for h in range(j + 1)) for g in range(i + 1))
assert all(all(u_a(d, i) < 2 * u_M() and all(i == j or u_a(d, i) != u_a(d, j) for j in range(6)) for i in range(6))
    and all(sum(1 if u_a(d, i) % 2 == s else 0 for i in range(6)) == 3 for s in range(2)) for d in range(u_D()))
@table(u_D(), 2 * u_M())
def u_out(d: Nat, p: Nat) -> Nat:
    return 1 if sum(1 if u_a(d, i) == p else 0 for i in range(6)) == 0 else 0
@table(u_D(), 6)
def u_ph(d: Nat, k: Nat) -> Real:
    return prod(-1 if u_a(d, i) < u_a(d, k) else real(1) for i in range(6))
def u_miss(d: Nat, e: Nat, p: Nat, r: Nat) -> Nat:
    return sum(0 if u_a(d, i) == p or u_a(d, i) == r else u_out(e, u_a(d, i)) for i in range(6))
def u_far(d: Nat, e: Nat) -> Nat:
    return sum(u_out(e, u_a(d, i)) for i in range(6))
def u_one(d: Nat, e: Nat) -> Real:
    return sum(sum((u_h(u_a(d, i) // 2, u_a(e, k) // 2) if u_a(d, i) % 2 == u_a(e, k) % 2 else 0) * (u_ph(d, i) * u_ph(e, k))
        if u_a(e, k) == u_a(d, i) or u_out(d, u_a(e, k)) != 0 else 0 for k in range(6)) if u_miss(d, e, u_a(d, i), u_a(d, i)) == 0 else 0 for i in range(6))
def u_val(E: Real) -> Real:
    @table(e_t(e_t(u_N())))
    def u_E0(k: Nat) -> Real:
        return u_K(e_A(e_A(k)), e_B(e_A(k)), e_A(e_B(k)), e_B(e_B(k)))
    @table(e_t(e_t(u_N())))
    def u_E1(k: Nat) -> Real:
        a = e_A(e_B(k))
        b = e_B(e_B(k))
        c = e_A(e_A(k))
        d = e_B(e_A(k))
        return sum(u_fc(a, g) * sum(u_fc(b, h) * sum(u_fc(c, u) * sum(u_fc(d, v) * u_E0(e_ix(e_ix(u_fi(a, g), u_fi(b, h)), e_ix(u_fi(c, u), u_fi(d, v))))
            for v in range(u_fn(d))) for u in range(u_fn(c))) for h in range(u_fn(b))) for g in range(u_fn(a)))
    @table(e_t(u_N()), u_N(), u_M())
    def u_H1(k: Nat, d: Nat, r: Nat) -> Real:
        return sum(u_C(r, t) * u_E1(e_ix(k, e_ix(d, u_J(r, t)))) for t in range(u_n(r)))
    @table(e_t(u_N()), e_t(u_M()))
    def u_H2(k: Nat, m: Nat) -> Real:
        return sum(u_C(e_A(m), t) * u_H1(k, u_J(e_A(m), t), e_B(m)) for t in range(u_n(e_A(m))))
    @table(e_t(u_M()), u_N(), u_M())
    def u_H3(m: Nat, d: Nat, r: Nat) -> Real:
        return sum(u_C(r, t) * u_H2(e_ix(d, u_J(r, t)), m) for t in range(u_n(r)))
    @table(e_t(e_t(u_M())))
    def u_E2(k: Nat) -> Real:
        return sum(u_C(e_A(e_B(k)), t) * u_H3(e_A(k), u_J(e_A(e_B(k)), t), e_B(e_B(k))) for t in range(u_n(e_A(e_B(k)))))
    @table(e_t(u_M()), u_M(), u_M())
    def v_H1(k: Nat, d: Nat, r: Nat) -> Real:
        return sum(v_C(r, t) * u_E2(e_ix(k, e_ix(d, v_J(r, t)))) for t in range(v_n(r)))
    @table(e_t(u_M()), e_t(u_M()))
    def v_H2(k: Nat, m: Nat) -> Real:
        return sum(v_C(e_A(m), t) * v_H1(k, v_J(e_A(m), t), e_B(m)) for t in range(v_n(e_A(m))))
    @table(e_t(u_M()), u_M(), u_M())
    def v_H3(m: Nat, d: Nat, r: Nat) -> Real:
        return sum(v_C(r, t) * v_H2(e_ix(d, v_J(r, t)), m) for t in range(v_n(r)))
    @table(e_t(e_t(u_M())))
    def v_E2(k: Nat) -> Real:
        return sum(v_C(e_A(e_B(k)), t) * v_H3(e_A(k), v_J(e_A(e_B(k)), t), e_B(e_B(k))) for t in range(v_n(e_A(e_B(k)))))
    def two(d: Nat, e: Nat) -> Real:
        return sum(sum(sum(
            (v_E2(e_ix(e_ix(u_a(d, i) // 2, u_a(e, k) // 2), e_ix(u_a(d, j) // 2, u_a(e, l) // 2))) * (u_ph(d, i) * u_ph(d, j) * u_ph(e, k) * u_ph(e, l))
                * (-1 if u_a(d, i) < u_a(d, j) else 1) * (-1 if u_a(e, k) < u_a(e, l) else 1))
            if u_a(d, j) % 2 == u_a(e, l) % 2 and u_a(e, l) != u_a(e, k) and (u_a(e, l) == u_a(d, i) or u_a(e, l) == u_a(d, j) or u_out(d, u_a(e, l)) != 0) else 0 for l in range(6))
            if u_a(d, i) % 2 == u_a(e, k) % 2 and (u_a(e, k) == u_a(d, i) or u_a(e, k) == u_a(d, j) or u_out(d, u_a(e, k)) != 0) else 0 for k in range(6))
            if u_a(d, j) != u_a(d, i) and u_miss(d, e, u_a(d, i), u_a(d, j)) == 0 else 0 for i in range(6) for j in range(6))
    def elem(d: Nat, e: Nat) -> Real:
        return 0 if 2 < u_far(d, e) else u_c(d) * ((b_rep - E if u_far(d, e) == 0 else 0) + u_one(d, e) + two(d, e) / 2)
    return sum(u_c(e) * (2 * sum(elem(d, e) for d in range(e)) + elem(e, e)) for e in range(u_D()))

assert show(u_val(-16.149370)) < 0

def p_M() -> Nat: ...
def p_n(r: Nat) -> Nat: ...
def p_C(r: Nat, t: Nat) -> Real: ...
def p_J(r: Nat, t: Nat) -> Nat: ...
def p_f(j: Nat) -> Nat: ...
def p_nk() -> Nat: ...
def p_ka(j: Nat) -> Real: ...
def p_kb(j: Nat) -> Real: ...
def p_c() -> Real: ...
def p_b() -> Real: ...
# The weight w(r) = r + sum of Gaussians, with 1/w(r) + c exp(-2 b r^2) <= 1/r
def p_r(i: Nat) -> Real:
    return 200 * (i / 300000) ** 2
def p_cell(r: Real, R: Real, k: Nat) -> Real:
    return sum(qm_below_gaussian(p_kb(j), abs(p_ka(j)), 2, r, R, k) for j in range(p_nk()))
def p_low(r: Real, R: Real) -> Real:
    return p_cell(r, R, 0) + sum(min(0, p_cell(r, R, k + 1)) for k in range(2))
p_tail = sum(p_kb(j) if p_ka(j) == 0 else -(abs(p_kb(j)) * exp(-(abs(p_ka(j)) * real(200) ** 2))) for j in range(p_nk()))
def p_e(i: Nat) -> Real:
    return p_c() * exp(-(2 * p_b()) * p_r(i) ** 2)
assert 0 < p_c() and 0 < p_b() and p_c() <= 200 * p_b() and p_c() / p_b() <= p_tail
assert all(p_e(i) * p_r(i + 1) < 1 and p_e(i) * p_r(i + 1) ** 2 <= p_low(p_r(i), p_r(i + 1)) * (1 - p_e(i) * p_r(i + 1)) for i in range(300000))
def p_F(s: Real, d: Real) -> Real:
    return b_lin(s, d) + sum(p_kb(j) * b_exp(abs(p_ka(j)), s, d) for j in range(p_nk()))
def p_K(a: Nat, c: Nat, b: Nat, d: Nat) -> Real:
    return b_S(a, c) * b_S(b, d) * p_F(b_s(a, c) + b_s(b, d), b_dd(a, c, b, d))
def p_fn(j: Nat) -> Nat:
    return b_fn(p_f(j))
def p_fc(j: Nat, g: Nat) -> Real:
    return b_fc(p_f(j), g)
def p_fi(j: Nat, g: Nat) -> Nat:
    return b_fi(p_f(j), g)
@table(e_t(e_t(p_M())))
def p_E0(k: Nat) -> Real:
    return p_K(e_A(e_A(k)), e_B(e_A(k)), e_A(e_B(k)), e_B(e_B(k)))
@table(e_t(e_t(p_M())))
def p_E1(k: Nat) -> Real:
    a = e_A(e_B(k))
    b = e_B(e_B(k))
    c = e_A(e_A(k))
    d = e_B(e_A(k))
    return sum(p_fc(a, g) * sum(p_fc(b, h) * sum(p_fc(c, u) * sum(p_fc(d, v) * p_E0(e_ix(e_ix(p_fi(a, g), p_fi(b, h)), e_ix(p_fi(c, u), p_fi(d, v))))
        for v in range(p_fn(d))) for u in range(p_fn(c))) for h in range(p_fn(b))) for g in range(p_fn(a)))
@table(e_t(p_M()), p_M(), p_M())
def p_H1(k: Nat, d: Nat, r: Nat) -> Real:
    return sum(p_C(r, t) * p_E1(e_ix(k, e_ix(d, p_J(r, t)))) for t in range(p_n(r)))
@table(e_t(p_M()), e_t(p_M()))
def p_H2(k: Nat, m: Nat) -> Real:
    return sum(p_C(e_A(m), t) * p_H1(k, p_J(e_A(m), t), e_B(m)) for t in range(p_n(e_A(m))))
@table(e_t(p_M()), p_M(), p_M())
def p_H3(m: Nat, d: Nat, r: Nat) -> Real:
    return sum(p_C(r, t) * p_H2(e_ix(d, p_J(r, t)), m) for t in range(p_n(r)))
@table(e_t(e_t(p_M())))
def p_E2(k: Nat) -> Real:
    return sum(p_C(e_A(e_B(k)), t) * p_H3(e_A(k), p_J(e_A(e_B(k)), t), e_B(e_B(k))) for t in range(p_n(e_A(e_B(k)))))
def p_w(p: Nat, q: Nat, r: Nat, s: Nat) -> Real:
    return p_E2(e_ix(e_ix(p, r), e_ix(q, s)))
# Three geminals
def p_gn(I: Nat) -> Nat: ...
def p_go(I: Nat) -> Nat: ...
def p_gi(I: Nat, k: Nat) -> Nat: ...
def p_gc(I: Nat, k: Nat) -> Real: ...
def p_gp(I: Nat, a: Nat) -> Real: ...
def p_pi(I: Nat, k: Nat, p: Nat) -> Real: ...
def p_k(I: Nat, p: Nat, q: Nat) -> Real: ...
def p_kap(I: Nat) -> Real: ...
def p_gm() -> Nat: ...
@table(3, p_gm(), p_gm())
def p_H(I: Nat, k: Nat, a: Nat) -> Real:
    return sum(b_fc(p_gi(I, k), g) if b_fi(p_gi(I, k), g) - p_go(I) == a else 0 for g in range(b_fn(p_gi(I, k))))
assert all(p_go(I) <= b_fi(p_gi(I, k), g) and b_fi(p_gi(I, k), g) - p_go(I) < p_gn(I) for I in range(3) for k in range(p_gn(I)) for g in range(b_fn(p_gi(I, k))))
assert all(sum(p_gc(I, k) * (p_H(I, k, a) * p_H(I, k, b)) for k in range(p_gn(I))) == (p_gp(I, a) if a == b else 0) for I in range(3) for a in range(p_gn(I)) for b in range(p_gn(I)))
@table(3, p_M(), p_M())
def p_g0(I: Nat, a: Nat, b: Nat) -> Real:
    return sum(p_gp(I, n) * p_K(p_go(I) + n, a, p_go(I) + n, b) for n in range(p_gn(I)))
@table(3, p_M(), p_M())
def p_g1(I: Nat, p: Nat, q: Nat) -> Real:
    return sum(p_C(p, t) * sum(p_C(q, u) * sum(p_fc(p_J(p, t), g) * sum(p_fc(p_J(q, u), h) * p_g0(I, p_fi(p_J(p, t), g), p_fi(p_J(q, u), h))
        for h in range(p_fn(p_J(q, u)))) for g in range(p_fn(p_J(p, t)))) for u in range(p_n(q))) for t in range(p_n(p)))
@table(3, p_M(), p_M())
def p_Pi(I: Nat, p: Nat, q: Nat) -> Real:
    return sum(p_gc(I, k) * (p_pi(I, k, p) * p_pi(I, k, q)) for k in range(p_gn(I)))
@table(3, p_M(), p_M())
def p_u(I: Nat, p: Nat, q: Nat) -> Real:
    return p_g1(I, p, q) - sum(p_Pi(I, r, s) * p_w(r, s, p, q) for r in range(p_M()) for s in range(p_M()))
@table(3, 3)
def p_ww(I: Nat, J: Nat) -> Real:
    return (sum(p_gp(J, m) * sum(p_gp(I, n) * p_K(p_go(I) + n, p_go(J) + m, p_go(I) + n, p_go(J) + m) for n in range(p_gn(I))) for m in range(p_gn(J)))
        - sum(p_Pi(I, r, s) * p_g1(J, r, s) for r in range(p_M()) for s in range(p_M()))
        - sum(p_Pi(J, r, s) * p_u(I, r, s) for r in range(p_M()) for s in range(p_M())))
@table(3, p_M(), p_M())
def p_Z(I: Nat, p: Nat, q: Nat) -> Real:
    return p_u(I, p, q) + sum(p_k(J, p, q) * p_ww(I, J) for J in range(3)) + p_kap(I) * p_k(I, p, q)
def p_W(p: Nat, q: Nat, r: Nat, s: Nat) -> Real:
    return p_w(p, q, r, s) + sum(p_k(I, r, s) * p_u(I, p, q) + p_k(I, p, q) * p_Z(I, r, s) for I in range(3))
assert all(0 < p_kap(I) for I in range(3))

def o_N() -> Nat: ...
def o_th(A: Nat) -> Real: ...
def o_de(A: Nat) -> Real: ...
def o_c0(A: Nat) -> Real: ...
def o_q(A: Nat) -> Real: ...
def o_s(A: Nat) -> Real: ...
def o_t(A: Nat) -> Real: ...
def o_sh() -> Nat: ...
def o_blk(z: Nat) -> Nat: ...
def o_L(z: Nat, k: Nat) -> Real: ...
def o_np() -> Nat: ...
def o_lo(A: Nat, z: Nat) -> Nat: ...
def o_len(A: Nat, z: Nat) -> Nat: ...
def o_at(m: Nat, z: Nat) -> Nat: ...
def o_D(i: Nat) -> Real: ...
def o_sc(i: Nat) -> Real: ...
def o_mir(i: Nat) -> Real: ...
def o_zm(z: Nat) -> Real: ...
def o_ny() -> Nat: ...
def o_K() -> Nat: ...
def o_g(A: Nat, z: Nat, i: Nat) -> Real: ...
o_n = o_np() + o_K()
def o_c1(A: Nat) -> Real:
    return p_c() * o_q(A)
def o_Z(A: Nat) -> Real:
    return (b_Z(A) + o_de(A)) / o_th(A)
o_dT = 1 - sum(o_th(A) for A in range(4))
assert 0 < o_dT and o_K() == 4 * sum((2 * l + 1) * (o_sh() - l) for l in range(o_sh()))
assert all(0 < o_th(A) and 0 < o_de(A) and 0 < o_Z(A) and 0 <= o_s(A) and 0 <= o_t(A) and p_b() <= 2 * o_s(A) * o_t(A) + o_s(A) ** 2
    and o_Z(A) * (o_s(A) + o_t(A)) <= o_c0(A) / o_th(A)
    and o_Z(A) * o_s(A) + (o_Z(A) / (real(o_sh()) + 1)) ** 2 / 2 + 3 * p_b() <= o_c0(A) / o_th(A) + o_c1(A) / o_th(A) for A in range(4))
def o_tl(a: Real, s: Real, d: Real) -> Real:
    return b_exp(a, s, d) * b_lin(s / (1 + a * s), d / (1 + a * s) ** 2)
def o_F0(A: Nat, s: Real, d: Real) -> Real:
    return (o_c0(A) + (b_Z(A) + b_Z(A) ** 2 / o_de(A)) * b_inv(s, d) + -(o_c1(A) + 2 * b_Z(A) * o_c1(A) / o_de(A)) * b_exp(2 * p_b(), s, d)
        + o_c1(A) ** 2 / o_de(A) * o_tl(4 * p_b(), s, d))
def o_F1(A: Nat, s: Real, d: Real) -> Real:
    return (2 + 2 * b_Z(A) / o_de(A)) + -(2 * o_c1(A) / o_de(A)) * o_tl(2 * p_b(), s, d)
def o_F2(A: Nat, s: Real, d: Real) -> Real:
    return 1 / o_de(A) * b_lin(s, d)
def o_pp(A: Nat, m: Nat, i: Nat, j: Nat) -> Real:
    return ((1 / o_dT * b_T(i, j) if m == 0 else 2 / o_dT * b_S(i, j) if m == 1
        else 1 / (2 * pi * o_dT) * (b_norm(b_ex(i)) * b_norm(b_ex(j)) * b_inv(1 / b_ex(i) + 1 / b_ex(j), b_d(i, j)))) if A == 4
        else o_th(A) * b_T(i, j) + b_S(i, j) * o_F0(A, b_s(i, j), b_dn(A, i, j)) if m == 0
        else b_S(i, j) * o_F1(A, b_s(i, j), b_dn(A, i, j)) if m == 1 else b_S(i, j) * o_F2(A, b_s(i, j), b_dn(A, i, j)))
@table(p_M(), o_N())
def o_orb(p: Nat, i: Nat) -> Real:
    return sum(p_C(p, t) if p_f(p_J(p, t)) == i else 0 for t in range(p_n(p)))
@table(4, o_N(), p_gm())
def o_hc(I: Nat, i: Nat, k: Nat) -> Real:
    return 0 if p_gn(I) <= k else o_orb(k, i) if I == 3 else (real(1) if p_gi(I, k) == i else 0) - sum(p_pi(I, k, p) * o_orb(p, i) for p in range(p_M()))
def o_lam(z: Nat, i: Nat) -> Real:
    return sum(o_L(z, k) * o_hc(o_blk(z), i, k) for k in range(p_gn(o_blk(z)))) if z < o_ny() else 0
# Unpacking the certificate. The proof uses nothing about these two functions.
def o_raw(m: Nat, z: Nat, i: Nat) -> Real:
    A = 0 if m == 4 else m
    return o_D(o_at(m, z) + (i - o_lo(A, z))) * o_sc(i) if o_lo(A, z) <= i and i < o_lo(A, z) + o_len(A, z) else 0
@table(4, 2, o_n, o_N())
def o_Y(A: Nat, m: Nat, z: Nat, i: Nat) -> Real:
    B = 2 if A == 1 else A
    return (o_mir(i) * o_zm(z) if A == 1 else 1) * (o_raw(B, z, i) if m == 1 else o_raw(4, z, i)
        + (o_g(B, z - o_ny(), i) if o_ny() <= z else 0))
@table(5, 2, o_n, o_N())
def o_X(A: Nat, m: Nat, z: Nat, i: Nat) -> Real:
    return (sum(o_th(B) * o_Y(B, 0, z, i) for B in range(4)) if m == 0
        else sum(o_Y(B, 1, z, i) + o_c0(B) * o_Y(B, 0, z, i) for B in range(4)) - o_lam(z, i)) if A == 4 else o_Y(A, m, z, i)
assert all(o_lo(A, z) + o_len(A, z) <= o_N() and all((o_lo(A, z) <= i and i < o_lo(A, z) + o_len(A, z)) or o_X(A, m, z, i) == 0 for m in range(2) for i in range(o_N())) for A in range(5) for z in range(o_n))
@table(5, 3, e_t(o_N()))
def o_M0(A: Nat, m: Nat, k: Nat) -> Real:
    return o_pp(A, m, e_A(k), e_B(k))
@table(5, 3, o_N(), o_N())
def o_M(A: Nat, m: Nat, i: Nat, j: Nat) -> Real:
    return sum(b_fc(i, g) * sum(b_fc(j, h) * o_M0(A, m, e_ix(b_fi(i, g), b_fi(j, h))) for h in range(b_fn(j))) for g in range(b_fn(i)))
def o_MX(A: Nat, m: Nat, n: Nat, z: Nat, i: Nat) -> Real:
    return sum(o_X(A, n, z, o_lo(A, z) + t) * o_M(A, m, i, o_lo(A, z) + t) for t in range(o_len(A, z)))
@table(5, 2, o_n, o_N())
def o_P(A: Nat, m: Nat, z: Nat, i: Nat) -> Real:
    return o_MX(A, 0, 0, z, i) + o_MX(A, 1, 1, z, i) if m == 0 else o_MX(A, 2, 1, z, i)
def o_G(y: Nat, z: Nat) -> Real:
    return sum(sum(o_X(A, m, y, o_lo(A, y) + t) * o_P(A, m, z, o_lo(A, y) + t) for m in range(2) for t in range(o_len(A, y))) for A in range(5))
def o_sg(z: Nat) -> Real:
    return 1 if z < o_np() else -1
assert psd(o_n, lambda y, z: (o_sg(y) if y == z else 0) - o_G(y, z))
def o_off(I: Nat) -> Nat:
    return sum(p_gn(J) for J in range(I))
assert o_ny() == o_off(4) and p_gn(3) == p_M() and all(o_blk(o_off(I) + k) == I for I in range(4) for k in range(p_gn(I)))
assert all(p_f(p_J(p, t)) < o_N() for p in range(p_M()) for t in range(p_n(p))) and all(p_gi(I, k) < o_N() for I in range(3) for k in range(p_gn(I)))
assert o_ny() <= o_n

def s_blk(t: Nat, p: Nat, q: Nat) -> Nat: ...
def s_at(t: Nat, p: Nat, q: Nat) -> Nat: ...
def s_rk(b: Nat) -> Nat: ...
def s_L(i: Nat) -> Real: ...
def s_Y(t: Nat, p: Nat, q: Nat, r: Nat, s: Nat) -> Real:
    return sum(s_L(s_at(t, p, q) + k) * s_L(s_at(t, r, s) + k) for k in range(s_rk(s_blk(t, p, q)))) if s_blk(t, p, q) == s_blk(t, r, s) else 0
def s_2(p: Nat, q: Nat, r: Nat, s: Nat) -> Real:
    return (s_Y(0, p, r, s, q) - (2 * s_Y(1, p, s, r, q) + s_Y(1, p, r, s, q)) + s_Y(2, p, q, r, s)
        + (s_Y(4, p, 0, r, 0) - s_Y(3, p, 0, r, 0) if q == s else 0))
def s_1(p: Nat, r: Nat) -> Real:
    return (sum(s_Y(0, p, q, r, q) + 3 * s_Y(1, p, q, r, q) - 2 * s_Y(2, q, p, q, r) - 2 * s_Y(2, p, q, r, q) + s_Y(2, q, p, r, q) + s_Y(2, p, q, q, r) for q in range(p_M()))
        + 2 * s_Y(0, p, r, p_M(), 0) + 5 * (s_Y(3, p, 0, r, 0) - s_Y(4, p, 0, r, 0))
        - (2 * sum(s_Y(4, q, 0, q, 0) for q in range(p_M())) if p == r else 0))
s_0 = (s_Y(0, p_M(), 0, p_M(), 0) + sum(4 * s_Y(2, p, q, p, q) - 2 * s_Y(2, p, q, q, p) for p in range(p_M()) for q in range(p_M()))
    + 12 * sum(s_Y(4, q, 0, q, 0) for q in range(p_M())))

def l_blk(p: Nat, q: Nat) -> Nat: ...
def l_pos(p: Nat, q: Nat) -> Nat: ...
def l_n(b: Nat) -> Nat: ...
def l_P(b: Nat, i: Nat) -> Nat: ...
def l_Q(b: Nat, i: Nat) -> Nat: ...
def l_nb() -> Nat: ...
def l_B(I: Nat, k: Nat, l: Nat) -> Real: ...
l_rho = sqrt(1 / 2)
l_eps = 0.00000000000000001
assert all(l_blk(p, q) < 8 and l_pos(p, q) < l_n(l_blk(p, q)) and l_P(l_blk(p, q), l_pos(p, q)) == p and l_Q(l_blk(p, q), l_pos(p, q)) == q for p in range(p_M()) for q in range(p_M()))
assert all(l_P(b, i) < p_M() and l_Q(b, i) < p_M() and l_blk(l_P(b, i), l_Q(b, i)) == b and l_pos(l_P(b, i), l_Q(b, i)) == i for b in range(8) for i in range(l_n(b)))
def l_t(p: Nat, q: Nat, x: Real, y: Real) -> Real:
    return x if p == q else l_rho * (y + x) if q < p else l_rho * (y - x)
@table(p_M(), p_M(), p_M(), p_M())
def l_2(p: Nat, q: Nat, r: Nat, s: Nat) -> Real:
    return s_2(p, q, r, s)
def l_K(m: Nat, p: Nat, q: Nat, r: Nat, s: Nat) -> Real:
    return p_W(p, q, r, s) if m == 0 else l_2(p, q, r, s) + l_2(q, p, s, r)
def l_T(m: Nat, p: Nat, q: Nat, r: Nat, s: Nat) -> Real:
    return l_t(p, q, l_t(r, s, l_K(m, p, q, r, s), l_K(m, p, q, s, r)), l_t(r, s, l_K(m, q, p, r, s), l_K(m, q, p, s, r)))
assert all(l_blk(p, q) == l_blk(r, s) or abs(l_T(m, p, q, r, s)) <= l_eps for m in range(2) for p in range(p_M()) for q in range(p_M()) for r in range(p_M()) for s in range(p_M()))
@table(2, 8, l_nb(), l_nb())
def l_M(m: Nat, b: Nat, i: Nat, j: Nat) -> Real:
    return l_T(m, l_P(b, j), l_Q(b, j), l_P(b, i), l_Q(b, i)) + (l_eps * real(p_M() * p_M()) if j == i else 0) if i < l_n(b) and j < l_n(b) else 0
@table(8, l_nb(), l_nb())
def l_Ms(b: Nat, i: Nat, j: Nat) -> Real:
    return l_M(1, b, i, j) + l_M(1, b, j, i)
@table(8, l_nb(), l_nb())
def l_Y(b: Nat, i: Nat, j: Nat) -> Real:
    return sum(l_M(0, b, i, k) * l_Ms(b, j, k) for k in range(l_n(b))) if i < l_n(b) and j < l_n(b) else 0
assert all(psd(l_n(b), lambda i, j: l_M(0, b, i, j) - (0 if i < j else sum(l_Y(b, i, k) * l_M(0, b, j, k) for k in range(l_n(b))) / (2 if i == j else real(1))) - (l_eps if i == j else 0)) for b in range(8))
def l_Sf(i: Nat, j: Nat) -> Real:
    return sum(b_fc(i, g) * sum(b_fc(j, h) * b_S(b_fi(i, g), b_fi(j, h)) for h in range(b_fn(j))) for g in range(b_fn(i)))
@table(o_N(), p_M())
def l_So(i: Nat, p: Nat) -> Real:
    return sum(p_C(p, t) * l_Sf(i, p_f(p_J(p, t))) for t in range(p_n(p)))
@table(p_M(), p_M())
def l_S(p: Nat, q: Nat) -> Real:
    return sum(p_C(p, t) * l_So(p_f(p_J(p, t)), q) for t in range(p_n(p)))
assert psd(2 * p_M(), lambda p, q: (real(1) if p == q else 0) - (real(1) if p % 2 == q % 2 else 0) * l_S(p // 2, q // 2))
@table(3, p_gm(), p_M())
def l_Sp(I: Nat, k: Nat, q: Nat) -> Real:
    return l_So(p_gi(I, k), q) + sum(p_pi(I, k, p) * l_S(p, q) for p in range(p_M()))
def l_Sj(I: Nat, k: Nat, l: Nat) -> Real:
    return l_Sf(p_gi(I, l), p_gi(I, k)) + sum(p_pi(I, k, p) * l_So(p_gi(I, l), p) for p in range(p_M())) + sum(p_pi(I, l, q) * l_Sp(I, k, q) for q in range(p_M()))
def l_A(I: Nat, k: Nat, l: Nat) -> Real:
    return sum(o_sg(o_off(I) + z) * (o_L(o_off(I) + z, k) * o_L(o_off(I) + z, l)) for z in range(p_gn(I)))
assert all(psd(p_gn(I), lambda k, l: l_B(I, l, k)) and sum(l_B(I, k, l) * l_Sj(I, k, l) for k in range(p_gn(I)) for l in range(p_gn(I))) <= 2 * p_kap(I)
    and psd(p_gn(I) + p_gn(I), lambda k, l: (l_A(I, k, l) if l < p_gn(I) else 0) if k < p_gn(I) else (-2 * p_gc(I, l) if k - p_gn(I) == l else 0) if l < p_gn(I) else l_B(I, k - p_gn(I), l - p_gn(I))) for I in range(3))
assert psd(p_M(), lambda p, q: l_A(3, p, q) - s_1(p, q))
l_C = 3 * p_c() + 6 * sum(o_c0(A) for A in range(4)) + sum(o_q(A) * (p_c() * exp(-(2 * p_b()) * sum((b_R(A, k) - b_R(B, k)) ** 2 for k in range(3)))) * o_q(B) for A in range(4) for B in range(4)) / 2

assert -16.195596 <= show(b_rep - l_C - s_0)
```

The certificate's arrays, by value or by size: b_np = 1411; b_a: 1411; b_x: 1411 × 3; u_fn: 93; u_fi: 93 × 4; u_fc: 93 × 4; u_n: 56; u_J: 56 × 58; u_C: 56 × 58; u_N = 93; u_M = 56; u_o = 1318; u_D = 28000; u_a: 28000 × 6; u_c: 28000; e_size = 9555006; b_fc: 1318 × 4; b_fn: 1318; b_fi: 1318 × 4; p_n: 84; p_J: 84 × 41; p_C: 84 × 41; p_M = 84; p_f: 84; p_nk = 13; p_ka: 13; p_kb: 13; p_c = 0.145; p_b = 0.002387242361305424; p_gn = [381, 176, 178, 84]; p_go = [84, 465, 641, 819]; p_gi: 3 × 381; p_gc: 3 × 381; p_gp: 3 × 381; p_pi: 3 × 381 × 84; p_k: 3 × 84 × 84; p_kap = [0.0020134858970847066, 0.0009459604828371644, 0.0009160790504342569]; p_gm = 381; l_B: 3 × 381 × 381; o_N = 1318; o_L: 819 × 381; o_blk: 819; o_ny = 819; o_K = 220; o_np = 799; o_sc: 1318; o_mir: 1318; o_th = [0.52655809534971, 0.10513842516539282, 0.10513842516539282, 0.07105885732119688]; o_de = [0.5766204283788428, 0.1441551070947107, 0.1441551070947107, 0.1441551070947107]; o_c0 = [0.27999999999999997, 0.06999999999999999, 0.06999999999999999, 0.06999999999999999]; o_s = [0.024359512067168312, 0.024359512067168312, 0.024359512067168312, 0.024359512067168312]; o_t = [0.03682094289557438, 0.03682094289557438, 0.03682094289557438, 0.03682094289557438]; o_q = [2.673991606872474, 0.9072854923705054, 0.9072854923705054, 1.477586595376014]; o_sh = 5; o_lo: 5 × 1019; o_len: 5 × 1019; o_at: 5 × 1019; o_g: 4 × 200 × 1318; o_D: 1775520; o_zm: 1019; l_blk: 84 × 84; l_pos: 84 × 84; l_n = [1231, 864, 864, 611, 1147, 864, 864, 611]; l_P: 8 × 1231; l_Q: 8 × 1231; l_nb = 1231; s_blk: 5 × 85 × 84; s_at: 5 × 85 × 84; s_rk = [0, 88, 91, 42, 44, 45, 49, 17, 18, 41, 41, 18, 18, 18, 18, 7, 7, 3]; s_L: 259281.

The calls to `show` printed:

```text
[-4.512262361896461886190990e-6 +/- 3.15e-30]
[-16.19559275441100731683179 +/- 3.10e-24]
```

## Proof

Comments that start with `-->` or `/->` are Lean's own output: what is new in the first goal and its hypotheses before the next tactic, apart from very long entries. In them, … is a subterm that hasn't changed since that goal or hypothesis was last shown.

```lean
-- Left out here: 1541 repetitive declarations (Config, unit, unitOf, …, gs).
section
noncomputable section
namespace W
open QM Numerics Real Finset
@[fun_prop] theorem trial_gs {a : ℝ} (h : 0 < a) (P) : Trial (gs a P) := by
  unfold gs; fun_prop (disch := positivity)
theorem gs_h (a P x) : gs a P x = hermiteGauss a 0 (P - x) := by rw [hermiteGauss_zero, gs, norm_sub_rev]
theorem nsq (x : Space) : ‖x‖ ^ 2 = x 0 ^ 2 + x 1 ^ 2 + x 2 ^ 2 := by
  simp [EuclideanSpace.norm_sq_eq, Fin.sum_univ_three]
def vec (f : ℕ → ℝ) : Space := !₂[f 0, f 1, f 2]
theorem vec_d (f g) : ‖vec f - vec g‖ ^ 2 = ∑ k ∈ range 3, (f k - g k) ^ 2 := by
  simp [nsq, vec, sum_range_succ]
theorem gs_mul {a b : ℝ} (h : 0 < a + b) (A B x) : gs a A x * gs b B x =
    exp (-(a * b / (a + b)) * ‖A - B‖ ^ 2) * gs (a + b) (productCentre a A b B) x := by
  simp only [gs, ← exp_add, nsq, productCentre, PiLp.sub_apply]; congr 1; field_simp; ring

structure Ker (k : ℝ → ℝ) (F : ℝ → ℝ → ℝ) : Prop where
  w : ∀ C : Space, Weight fun x => k ‖x - C‖
  eq : ∀ p > 0, ∀ P C : Space, ∫ x, k ‖x - C‖ * gs p P x = b_norm p * F (1 / p) (‖P - C‖ ^ 2)
theorem Ker.add {k l F G} (h : Ker k F) (g : Ker l G) : Ker (fun r => k r + l r) fun s d => F s d + G s d :=
  ⟨fun C => (h.w C).add (g.w C), fun p hp P C => by
    --> ⊢ ∫ (x : Space), (k ‖x - C‖ + l ‖x - C‖) * gs p P x = b_norm p * (F (1 / p) (‖P - C‖ ^ 2) + G (1 / p) (‖P - C‖ ^ 2))
    simp only [add_mul]
    --> ⊢ ∫ (x : Space), k ‖x - C‖ * gs p P x + l ‖x - C‖ * gs p P x = …
    rw [integral_add ((h.w C).mul_rapid (trial_gs hp P).rapid).integrable
      ((g.w C).mul_rapid (trial_gs hp P).rapid).integrable, h.eq p hp, g.eq p hp, mul_add]⟩
theorem Ker.mul {k F} (h : Ker k F) (c : ℝ) : Ker (fun r => c * k r) fun s d => c * F s d :=
  ⟨fun C => (h.w C).const_mul c, fun p hp P C => by
    --> ⊢ ∫ (x : Space), c * k ‖x - C‖ * gs p P x = b_norm p * (c * F (1 / p) (‖P - C‖ ^ 2))
    simp only [mul_assoc, integral_const_mul, h.eq p hp]; /-> ⊢ c * (b_norm p * F (1 / p) (‖P - C‖ ^ 2)) = b_norm p * (c * F (1 / p) (‖P - C‖ ^ 2)) -/ ring⟩
theorem Ker.congr {k l F G} (h : Ker k F) (a : ∀ r, k r = l r) (b : ∀ s d, F s d = G s d) : Ker l G :=
  funext a ▸ funext₂ b ▸ h
theorem norm_tilt {p a : ℝ} (hp : 0 < p) (ha : 0 ≤ a) : b_norm (p + a) = b_norm p * √(1 / (1 + a * (1 / p))) ^ 3 := by
  unfold b_norm; rw [← mul_pow, ← sqrt_mul (by positivity)]; congr 2; /-> ⊢ π / (p + a) = π / p * (1 / (1 + a * (1 / p))) -/ field_simp
theorem ker_one : Ker (fun _ => 1) fun _ _ => 1 := ⟨by intro C; fun_prop, fun p hp P C => by
  --> ⊢ ∫ (x : Space), 1 * gs p P x = b_norm p * 1
  simpa [gs_h, hermiteGauss_zero, b_norm] using hermiteGauss_gaussian (l := 0) (P := P) (C := C) hp le_rfl⟩
theorem Ker.sum {k : ℕ → ℝ → ℝ} {F : ℕ → ℝ → ℝ → ℝ} (h : ∀ i, Ker (k i) (F i)) (n) :
    Ker (fun r => ∑ i ∈ range n, k i r) fun s d => ∑ i ∈ range n, F i s d := by
  induction n with
  --> ⊢ Ker (fun r => ∑ i ∈ range 0, k i r) fun s d => ∑ i ∈ range 0, F i s d
  | zero => simpa using ker_one.mul 0
  --> ih : Ker (fun r => ∑ i ∈ range n, k i r) fun s d => ∑ i ∈ range n, F i s d
  --> ⊢ Ker (fun r => ∑ i ∈ range (n + 1), k i r) fun s d => ∑ i ∈ range (n + 1), F i s d
  | succ n ih => simpa only [sum_range_succ] using ih.add (h n)
theorem Ker.tilt {k F} (h : Ker k F) {a : ℝ} (ha : 0 ≤ a) : Ker (fun r => k r * exp (-a * r ^ 2))
    fun s d => b_exp a s d * F (s / (1 + a * s)) (d / (1 + a * s) ^ 2) := by
  refine ⟨fun C => (h.w C).mul_slow (by fun_prop (disch := positivity)), fun p hp P C => ?_⟩
  --> p : ℝ;  hp : p > 0;  P C : Space
  --> ⊢ ∫ (x : Space), k ‖x - C‖ * rexp (-a * ‖x - C‖ ^ 2) * gs p P x = b_norm p * (b_exp a (1 / p) (‖P - C‖ ^ 2) * F (1 / p / (1 + a * (1 / p))) (‖P - C‖ ^ 2 / (1 + a * (1 / p)) ^ 2))
  have q : 0 < p + a := by positivity
  have e (x) : k ‖x - C‖ * exp (-a * ‖x - C‖ ^ 2) * gs p P x = k ‖x - C‖ * (gs p P x * gs a C x) := by
    unfold gs; /-> ⊢ k ‖x - C‖ * rexp (-a * ‖x - C‖ ^ 2) * rexp (-p * ‖x - P‖ ^ 2) = k ‖x - C‖ * (rexp (-p * ‖x - P‖ ^ 2) * rexp (-a * ‖x - C‖ ^ 2)) -/ ring
  simp only [e, gs_mul q, mul_left_comm (k _), integral_const_mul, h.eq _ q, norm_tilt hp ha, b_exp]
  --> ⊢ rexp (-(p * a / (p + a)) * ‖P - C‖ ^ 2) * (b_norm p * √(1 / (1 + a * (1 / p))) ^ 3 * F (1 / (p + a)) (‖productCentre p P a C - C‖ ^ 2)) = b_norm p * (√(1 / (1 + a * (1 / p))) ^ 3 * rexp (-(a * (1 / (1 + a * (1 / p)))) * ‖P - C‖ ^ 2) * …)
  rw [show ‖productCentre p P a C - C‖ ^ 2 = ‖P - C‖ ^ 2 / (1 + a * (1 / p)) ^ 2 by
      simp only [nsq, productCentre, PiLp.sub_apply]; field_simp; /-> ⊢ (p * P.ofLp 0 + a * C.ofLp 0 - C.ofLp 0 * (p + a)) ^ 2 + (p * P.ofLp 1 + a * C.ofLp 1 - (p + a) * C.ofLp 1) ^ 2 + (p * P.ofLp 2 + a * C.ofLp 2 - (p + a) * C.ofLp 2) ^ 2 = p ^ 2 * ((P.ofLp 0 - C.ofLp 0) ^ 2 + (P.ofLp 1 - C.ofLp 1) ^ 2 + (P.ofLp 2 - C.ofLp 2) ^ 2) -/ ring,
    show 1 / p / (1 + a * (1 / p)) = 1 / (p + a) by field_simp,
    show a * (1 / (1 + a * (1 / p))) = p * a / (p + a) by field_simp]
  --> ⊢ … * (… * F (1 / (p + a)) …) = b_norm p * (√(1 / (1 + a * (1 / p))) ^ 3 * rexp (-(p * a / (p + a)) * ‖P - C‖ ^ 2) * F (1 / (p + a)) (‖P - C‖ ^ 2 / (1 + a * (1 / p)) ^ 2))
  ring
theorem ker_exp {a : ℝ} (ha : 0 ≤ a) : Ker (fun r => exp (-a * r ^ 2)) (b_exp a) := by
  simpa using ker_one.tilt ha
theorem inv_eq {s d : ℝ} (hs : 0 < s) : b_inv s d = 2 / √(π * s) * boys 0 (d / s) := by
  unfold b_inv; split_ifs with h
  --> h : 12345e-21 < d  ⊢ erf √(d / s) / √d = 2 / √(π * s) * boys 0 (d / s)
  · have hd : 0 < d := by linarith
    have := softCoulomb_eq_erf (1 / √s) (sqrt_pos.2 hd).ne'
    --> this : softCoulomb (1 / √s) √d = erf (1 / √s * √d) / √d
    rw [softCoulomb_eq_boys] at this
    --> this : 2 * (1 / √s) / √π * boys 0 ((1 / √s) ^ 2 * √d ^ 2) = erf (1 / √s * √d) / √d
    rw [sqrt_div hd.le, ← one_div_mul_eq_div √s, ← this, div_pow, sq_sqrt hs.le, sq_sqrt hd.le, sqrt_mul pi_pos.le]
    --> ⊢ 2 * (1 / √s) / √π * boys 0 (1 ^ 2 / s * d) = 2 / (√π * √s) * boys 0 (d / s)
    ring_nf
  --> h : ¬12345e-21 < d  ⊢ 2 / √(π * s) * boys 0 (d / s) = 2 / √(π * s) * boys 0 (d / s)
  · rfl
open ECG in
theorem via_avg {p : ℝ} (hp : 0 < p) (P : Space) : ∃ (K : Matrix (Fin 1) (Fin 1) ℝ) (u : Fin 1 → ℝ) (m : Config 1),
    K.PosDef ∧ u ≠ 0 ∧ cov K u u = 1 / p ∧ combo u m = P ∧
    ∀ f : Space → ℝ, ∫ x, f x * gs p P x = b_norm p * avg K m fun x => f (combo u x) := by
  have hK : (Matrix.diagonal fun _ : Fin 1 => 1 / p).PosDef := Matrix.PosDef.diagonal fun _ => by positivity
  --> hK : (Matrix.diagonal fun x => 1 / p).PosDef
  refine ⟨_, 1, fun _ => P, hK, one_ne_zero, by simp [cov], by simp [combo], fun f => ?_⟩
  --> f : Space → ℝ
  --> ⊢ ∫ (x : Space), f x * gs p P x = b_norm p * avg (Matrix.diagonal fun x => 1 / p) (fun x => P) fun x => f (combo 1 x)
  rw [avg_comp_combo hK one_ne_zero]
  --> ⊢ ∫ (x : Space), f x * gs p P x = b_norm p * ((∫ (y : Space), f y * rexp (-(cov (Matrix.diagonal fun x => 1 / p) 1 1)⁻¹ * ‖y - combo 1 fun x => P‖ ^ 2)) / √(π * cov (Matrix.diagonal fun x => 1 / p) 1 1) ^ 3)
  simp only [cov, combo, Fin.sum_univ_one, Pi.one_apply, one_mul, mul_one, Matrix.diagonal_apply_eq, one_smul, inv_inv, gs, b_norm, div_eq_mul_inv]
  --> ⊢ ∫ (x : Space), f x * rexp (-p * ‖x - P‖ ^ 2) = √(π * p⁻¹) ^ 3 * ((∫ (x : Space), f x * rexp (-p * ‖x - P‖ ^ 2)) * (√(π * p⁻¹) ^ 3)⁻¹)
  field_simp
theorem ker_inv : Ker (fun r => 1 / r) b_inv := ⟨by intro C; fun_prop, fun p hp P C => by
  --> ⊢ ∫ (x : Space), 1 / ‖x - C‖ * gs p P x = b_norm p * b_inv (1 / p) (‖P - C‖ ^ 2)
  obtain ⟨K, u, m, hK, hu, a, b, c⟩ := via_avg hp P
  --> K : Matrix (Fin 1) (Fin 1) ℝ;  u : Fin 1 → ℝ;  m : Config 1;  hK : K.PosDef;  hu : u ≠ 0
  --> a : ECG.cov K u u = 1 / p;  b : ECG.combo u m = P
  --> c : ∀ (f : Space → ℝ), ∫ (x : Space), f x * gs p P x = b_norm p * ECG.avg K m fun x => f (ECG.combo u x)
  rw [c, ECG.avg_inv hK hu, a, b, inv_eq (by positivity)]; /-> ⊢ b_norm p * qm_avg_inv (1 / p) (‖P - C‖ ^ 2) = b_norm p * (2 / √(π * (1 / p)) * boys 0 (‖P - C‖ ^ 2 / (1 / p))) -/ rfl⟩
theorem ker_lin : Ker (fun r => r) b_lin := ⟨by intro C; fun_prop, fun p hp P C => by
  --> ⊢ ∫ (x : Space), ‖x - C‖ * gs p P x = b_norm p * b_lin (1 / p) (‖P - C‖ ^ 2)
  obtain ⟨K, u, m, hK, hu, a, b, c⟩ := via_avg hp P
  --> K : Matrix (Fin 1) (Fin 1) ℝ;  u : Fin 1 → ℝ;  m : Config 1;  hK : K.PosDef;  hu : u ≠ 0
  --> a : ECG.cov K u u = 1 / p;  b : ECG.combo u m = P
  --> c : ∀ (f : Space → ℝ), ∫ (x : Space), f x * gs p P x = b_norm p * ECG.avg K m fun x => f (ECG.combo u x)
  have := ECG.avg_sq_div_norm hK hu m u C C
  --> this : (ECG.avg K m fun x => ‖ECG.combo u x - C‖ ^ 2 / ‖ECG.combo u x - C‖) = qm_avg_sq_div (ECG.cov K u u) (ECG.cov K u u) (ECG.cov K u u) (‖ECG.combo u m - C‖ ^ 2) (inner ℝ (ECG.combo u m - C) (ECG.combo u m - C)) (‖ECG.combo u m - C‖ ^ 2)
  simp only [show ∀ r : ℝ, r ^ 2 / r = r from fun r => by simp [sq]] at this
  --> this : (ECG.avg K m fun x => ‖ECG.combo u x - C‖) = …
  have hs : 0 < 1 / p := by positivity
  rw [c, this, a, b, real_inner_self_eq_norm_sq, b_lin, inv_eq hs, qm_avg_sq_div]
  --> ⊢ b_norm p * (2 / √(π * (1 / p)) * ((‖P - C‖ ^ 2 + 3 / 2 * (1 / p)) * boys 0 (‖P - C‖ ^ 2 / (1 / p)) - 1 / p / (1 / p) * (2 * ‖P - C‖ ^ 2 + 3 / 2 * (1 / p)) * boys 1 (‖P - C‖ ^ 2 / (1 / p)) + (1 / p / (1 / p)) ^ 2 * ‖P - C‖ ^ 2 * boys 2 (‖P - C‖ ^ 2 / (1 / p)))) = b_norm p * ((‖P - C‖ ^ 2 + 1 / p / 2) * (2 / √(π * (1 / p)) * boys 0 (‖P - C‖ ^ 2 / (1 / p))) + 1 / p / √(π * (1 / p)) * rexp (-(‖P - C‖ ^ 2 / (1 / p))))
  congr 1
  --> ⊢ 2 / √(π * (1 / p)) * … = … + …
  generalize 1 / p = s at *
  --> s : ℝ;  a : ECG.cov K u u = s;  hs : 0 < s
  --> ⊢ 2 / √(π * s) * ((‖P - C‖ ^ 2 + 3 / 2 * s) * boys 0 (‖P - C‖ ^ 2 / s) - s / s * (2 * ‖P - C‖ ^ 2 + 3 / 2 * s) * boys 1 (‖P - C‖ ^ 2 / s) + (s / s) ^ 2 * ‖P - C‖ ^ 2 * boys 2 (‖P - C‖ ^ 2 / s)) = (‖P - C‖ ^ 2 + s / 2) * (2 / √(π * s) * boys 0 (‖P - C‖ ^ 2 / s)) + s / √(π * s) * rexp (-(‖P - C‖ ^ 2 / s))
  obtain ⟨x, hx⟩ : ∃ x, ‖P - C‖ ^ 2 = x * s := ⟨‖P - C‖ ^ 2 / s, by field_simp⟩
  rw [hx, mul_div_cancel_right₀ _ hs.ne', div_self hs.ne']
  --> ⊢ 2 / √(π * s) * ((x * s + 3 / 2 * s) * boys 0 x - 1 * (2 * (x * s) + 3 / 2 * s) * boys 1 x + 1 ^ 2 * (x * s) * boys 2 x) = (x * s + s / 2) * (2 / √(π * s) * boys 0 x) + s / √(π * s) * rexp (-x)
  have h0 := boys_succ 0 x
  --> h0 : (2 * ↑0 + 1) * boys 0 x = 2 * x * boys (0 + 1) x + rexp (-x)
  have h1 := boys_succ 1 x
  --> h1 : (2 * ↑1 + 1) * boys 1 x = 2 * x * boys (1 + 1) x + rexp (-x)
  norm_num at h0 h1
  --> h0 : boys 0 x = 2 * x * boys 1 x + rexp (-x);  h1 : 3 * boys 1 x = 2 * x * boys 2 x + rexp (-x)
  linear_combination s / √(π * s) * (2 * h0 - h1)⟩
theorem Ker.two {k F} (h : Ker k F) {p q : ℝ} (hp : 0 < p) (hq : 0 < q) (P Q) :
    ∫ x, ∫ y, gs p P x * gs q Q y * k ‖x - y‖ = b_norm p * b_norm q * F (1 / p + 1 / q) (‖P - Q‖ ^ 2) := by
  simp only [gs_h]
  --> ⊢ ∫ (x : Space) (y : Space), hermiteGauss p 0 (P - x) * hermiteGauss q 0 (Q - y) * k ‖x - y‖ = …
  rw [hermiteGauss_interaction (K := fun x => k ‖x‖) hp hq (by simpa using h.w 0)]
  --> ⊢ (-1) ^ (0 0 + 0 1 + 0 2) * √(π / (p + q)) ^ 3 * ∫ (x : Space), k ‖x - Q‖ * hermiteGauss (p * q / (p + q)) (0 + 0) (P - x) = …
  simp only [add_zero, ← gs_h, Pi.zero_apply, pow_zero, one_mul]
  --> ⊢ √(π / (p + q)) ^ 3 * ∫ (x : Space), k ‖x - Q‖ * gs (p * q / (p + q)) P x = …
  rw [h.eq _ (by positivity), ← mul_assoc]; congr 1
  --> ⊢ √(π / (p + q)) ^ 3 * b_norm (p * q / (p + q)) = b_norm p * b_norm q
  · simp only [b_norm, ← mul_pow]; rw [← sqrt_mul (by positivity), ← sqrt_mul (by positivity)]; congr 2; /-> ⊢ π / (p + q) * (π / (p * q / (p + q))) = π / p * (π / q) -/ field_simp
  --> ⊢ F (1 / (p * q / (p + q))) (‖P - Q‖ ^ 2) = F (1 / p + 1 / q) (‖P - Q‖ ^ 2)
  · congr 1; field_simp; /-> ⊢ p + q = q + p -/ ring

/-- The space of trial orbitals. -/
def TS (E : Type) [NormedAddCommGroup E] [NormedSpace ℝ E] : Submodule ℝ (E → ℝ) where
  carrier := {f | Trial f}
  add_mem' a b := Trial.add a b
  zero_mem' := Trial.zero
  smul_mem' c _ h := Trial.const_mul h c
abbrev O := TS Space
abbrev BF (V : Type) [AddCommGroup V] [Module ℝ V] := V →ₗ[ℝ] V →ₗ[ℝ] ℝ
section
variable {E : Type} [NormedAddCommGroup E] [NormedSpace ℝ E]
def ev (f : TS E) (x : E) : ℝ := f.1 x
@[fun_prop] theorem trial_ev (f : TS E) : Trial (ev f) := f.2
@[simp] theorem ev_add (f g : TS E) : ev (f + g) = fun x => ev f x + ev g x := rfl
@[simp] theorem ev_sub (f g : TS E) : ev (f - g) = fun x => ev f x - ev g x := rfl
@[simp] theorem ev_zero : ev (0 : TS E) = fun _ => 0 := rfl
@[simp] theorem ev_smul (c : ℝ) (f : TS E) : ev (c • f) = fun x => c * ev f x := rfl
@[simp] theorem ev_sum {ι} (s : Finset ι) (f : ι → TS E) : ev (∑ i ∈ s, f i) = fun x => ∑ i ∈ s, ev (f i) x := by
  ext x; /-> x : E  ⊢ ev (∑ i ∈ s, f i) x = ∑ i ∈ s, ev (f i) x -/ simp [ev]
theorem ev_ext {f g : TS E} (h : ∀ x, ev f x = ev g x) : f = g := Subtype.ext (funext h)
def mkS {V : Type} [AddCommGroup V] [Module ℝ V] (B : V → V → ℝ) (s : ∀ f g, B f g = B g f)
    (a : ∀ f g h, B (f + g) h = B f h + B g h) (m : ∀ (c : ℝ) f g, B (c • f) g = c * B f g) : BF V :=
  LinearMap.mk₂ ℝ B a m (fun f g h => by simp only [s f, a]) fun c f g => by simp only [s f, m]; rfl
variable [MeasureSpace E] [BorelSpace E] [FiniteDimensional ℝ E] [(volume : Measure E).IsAddHaarMeasure]
def pf (v : E → ℝ) (h : Weight v) : BF (TS E) := mkS (fun f g => ∫ x, v x * (ev f x * ev g x))
  (by intros; /-> f✝ g✝ : ↥(TS E)  ⊢ ∫ (x : E), v x * (ev f✝ x * ev g✝ x) = ∫ (x : E), v x * (ev g✝ x * ev f✝ x) -/ simp only [mul_comm])
  (by intro f g k; simp only [ev_add, add_mul, mul_add]; /-> f g k : ↥(TS E)  ⊢ ∫ (x : E), v x * (ev f x * ev k x) + v x * (ev g x * ev k x) = (∫ (x : E), v x * (ev f x * ev k x)) + ∫ (x : E), v x * (ev g x * ev k x) -/ exact integral_add (by fun_prop) (by fun_prop))
  (by intros; simp only [ev_smul, ← integral_const_mul]; congr 1; ext x; /-> c✝ : ℝ;  f✝ g✝ : ↥(TS E);  x : E  ⊢ v x * (c✝ * ev f✝ x * ev g✝ x) = c✝ * (v x * (ev f✝ x * ev g✝ x)) -/ ring)
theorem pf_ap (v : E → ℝ) (h f g) : pf v h f g = ∫ x, v x * (ev f x * ev g x) := rfl
theorem pf_comm (v : E → ℝ) (h f g) : pf v h f g = pf v h g f := by simp only [pf_ap, mul_comm]
theorem pf_int {v : E → ℝ} (h : Weight v) (f g : TS E) : Integrable fun x => v x * (ev f x * ev g x) := by fun_prop
def Sf : BF (TS E) := pf (fun _ => 1) (by fun_prop)
theorem Sf_ap (f g : TS E) : Sf f g = ∫ x, ev f x * ev g x := by simp [Sf, pf_ap]
theorem Sf_comm (f g : TS E) : Sf f g = Sf g f := pf_comm ..
end
def Tf : BF O := mkS (fun f g => form₁ (fun _ => 0) (ev f) (ev g)) (fun _ _ => by simp only [form₁, mul_comm])
  (fun f g h => form₁_add (by fun_prop) f.2 g.2 h.2) fun c _ _ => form₁_const_mul c
theorem Tf_ap (f g) : Tf f g = ∑ k, (∫ x, pd (unit k) (ev f) x * pd (unit k) (ev g) x) / 2 :=
  (form₁_eq (by fun_prop) (trial_ev f) (trial_ev g)).trans (by simp)
theorem Tf_comm (f g) : Tf f g = Tf g f := by simp only [Tf_ap, mul_comm]
theorem form_split {v} (h : Weight v) (f g : O) : form₁ v (ev f) (ev g) = Tf f g + pf v h f g := by
  rw [form₁_eq h (trial_ev f) (trial_ev g), Tf_ap, pf_ap]
def ml : O →ₗ[ℝ] O →ₗ[ℝ] O := LinearMap.mk₂ ℝ (fun f g => ⟨fun x => ev f x * ev g x, show Trial _ by fun_prop⟩)
  (fun _ _ _ => ev_ext fun _ => add_mul ..) (fun _ _ _ => ev_ext fun _ => mul_assoc ..)
  (fun _ _ _ => ev_ext fun _ => mul_add ..) (fun _ _ _ => ev_ext fun _ => mul_left_comm ..)
theorem ev_ml (f g) : ev (ml f g) = fun x => ev f x * ev g x := rfl
theorem ml_comm (f g) : ml f g = ml g f := ev_ext fun _ => mul_comm ..
theorem Ker.int {k F} (h : Ker k F) (f g : O) :
    Integrable (fun p : Space × Space => ev f p.1 * ev g p.2 * k ‖p.1 - p.2‖) (volume.prod volume) :=
  (HermiteGaussian.integrable_pair (K := fun x => k ‖x‖) (by simpa using h.w 0) f.2.rapid g.2.rapid).congr (.of_forall fun _ => mul_comm ..)
def Jf {k F} (h : Ker k F) : BF O := mkS (fun f g => ∫ x, ∫ y, ev f x * ev g y * k ‖x - y‖)
  (by intro f g; rw [integral_integral_swap (h.int f g)]; /-> f g : ↥O  ⊢ ∫ (y : Space) (x : Space), ev f x * ev g y * k ‖x - y‖ = ∫ (x : Space) (y : Space), ev g x * ev f y * k ‖x - y‖ -/ simp only [mul_comm, norm_sub_rev])
  (by intro f g l; simp only [ev_add, add_mul]; /-> f g l : ↥O  ⊢ ∫ (x : Space) (y : Space), ev f x * ev l y * k ‖x - y‖ + ev g x * ev l y * k ‖x - y‖ = (∫ (x : Space) (y : Space), ev f x * ev l y * k ‖x - y‖) + ∫ (x : Space) (y : Space), ev g x * ev l y * k ‖x - y‖ -/ exact integral_integral_add (h.int f l) (h.int g l))
  (by intros; /-> c✝ : ℝ;  f✝ g✝ : ↥O  ⊢ ∫ (x : Space) (y : Space), ev (c✝ • f✝) x * ev g✝ y * k ‖x - y‖ = c✝ * ∫ (x : Space) (y : Space), ev f✝ x * ev g✝ y * k ‖x - y‖ -/ simp only [ev_smul, ← integral_const_mul, mul_assoc])
theorem Jf_ap {k F} (h : Ker k F) (f g) : Jf h f g = ∫ x, ∫ y, ev f x * ev g y * k ‖x - y‖ := rfl
theorem Jf_comm {k F} (h : Ker k F) (f g) : Jf h f g = Jf h g f := by
  rw [Jf_ap, Jf_ap, integral_integral_swap (h.int f g)]; /-> ⊢ ∫ (y : Space) (x : Space), ev f x * ev g y * k ‖x - y‖ = ∫ (x : Space) (y : Space), ev g x * ev f y * k ‖x - y‖ -/ simp only [mul_comm, norm_sub_rev]

theorem ex_pos (i) : 0 < b_ex i := by unfold b_ex; /-> ⊢ 0 < if 0 < b_a i then b_a i else 1 -/ split_ifs <;> simp [*]
def pr (i : ℕ) : O := ⟨gs (b_ex i) (vec (b_x i)), trial_gs (ex_pos i) _⟩
def Rn (A : ℕ) : Space := vec (b_R A)
theorem pr_mul (i j x) : ev (pr i) x * ev (pr j) x =
    exp (-(b_ex i * b_ex j * b_s i j) * b_d i j) * gs (b_ex i + b_ex j) (vec (b_P i j)) x := by
  refine (gs_mul (add_pos (ex_pos i) (ex_pos j)) ..).trans ?_
  --> ⊢ rexp (-(b_ex i * b_ex j / (b_ex i + b_ex j)) * ‖vec (b_x i) - vec (b_x j)‖ ^ 2) * gs (b_ex i + b_ex j) (productCentre (b_ex i) (vec (b_x i)) (b_ex j) (vec (b_x j))) x = …
  rw [vec_d, b_s, mul_one_div]; congr 2
  --> ⊢ productCentre (b_ex i) (vec (b_x i)) (b_ex j) (vec (b_x j)) = vec (b_P i j)
  ext k; /-> k : Fin 3  ⊢ (productCentre (b_ex i) (vec (b_x i)) (b_ex j) (vec (b_x j))).ofLp k = (vec (b_P i j)).ofLp k -/ fin_cases k <;> simp [productCentre, vec, b_P, b_s, div_eq_mul_inv]
def Vf {k F} (h : Ker k F) (A : ℕ) : BF O := pf (fun x => k ‖x - Rn A‖) (h.w _)
theorem Vf_ap {k F} (h : Ker k F) (A f g) : Vf h A f g = ∫ x, k ‖x - Rn A‖ * (ev f x * ev g x) := rfl
theorem Vf_comm {k F} (h : Ker k F) (A f g) : Vf h A f g = Vf h A g f := pf_comm ..
theorem Vf_pr {k F} (h : Ker k F) (A i j) : Vf h A (pr i) (pr j) = b_S i j * F (b_s i j) (b_dn A i j) := by
  simp only [Vf_ap, pr_mul, mul_left_comm (k _), integral_const_mul]
  --> ⊢ rexp (-(b_ex i * b_ex j * b_s i j) * b_d i j) * ∫ (a : Space), k ‖a - Rn A‖ * gs (b_ex i + b_ex j) (vec (b_P i j)) a = b_S i j * F (b_s i j) (b_dn A i j)
  rw [h.eq _ (add_pos (ex_pos i) (ex_pos j)), Rn, vec_d, ← mul_assoc]; /-> ⊢ … * b_norm (b_ex i + b_ex j) * F (1 / (b_ex i + b_ex j)) (∑ k ∈ range 3, (b_P i j k - b_R A k) ^ 2) = b_S i j * F (b_s i j) (b_dn A i j) -/ rfl
theorem Sf_pr (i j) : Sf (pr i) (pr j) = b_S i j := (Vf_pr ker_one 0 i j).trans (mul_one _)
theorem Jf_pr {k F} (h : Ker k F) (a c b d) : Jf h (ml (pr a) (pr c)) (ml (pr b) (pr d)) =
    b_S a c * b_S b d * F (b_s a c + b_s b d) (b_dd a c b d) := by
  simp only [Jf_ap, ev_ml, pr_mul]
  --> ⊢ ∫ (x : Space) (y : Space), rexp (-(b_ex a * b_ex c * b_s a c) * b_d a c) * gs (b_ex a + b_ex c) (vec (b_P a c)) x * (rexp (-(b_ex b * b_ex d * b_s b d) * b_d b d) * gs (b_ex b + b_ex d) (vec (b_P b d)) y) * k ‖x - y‖ = …
  simp only [show ∀ a b c d e : ℝ, exp a * b * (exp c * d) * e = exp a * exp c * (b * d * e) by intros; ring, integral_const_mul]
  --> ⊢ … * … * ∫ (a_1 : Space) (a_2 : Space), gs (b_ex a + b_ex c) (vec (b_P a c)) a_1 * gs (b_ex b + b_ex d) (vec (b_P b d)) a_2 * k ‖a_1 - a_2‖ = …
  rw [h.two (add_pos (ex_pos a) (ex_pos c)) (add_pos (ex_pos b) (ex_pos d)), vec_d]
  --> ⊢ … * (b_norm (b_ex a + b_ex c) * b_norm (b_ex b + b_ex d) * F (1 / (b_ex a + b_ex c) + 1 / (b_ex b + b_ex d)) (∑ k ∈ range 3, (b_P a c k - b_P b d k) ^ 2)) = …
  simp only [b_S, b_s, b_dd]; /-> ⊢ rexp (-(b_ex a * b_ex c * (1 / (b_ex a + b_ex c))) * b_d a c) * rexp (-(b_ex b * b_ex d * (1 / (b_ex b + b_ex d))) * b_d b d) * … = rexp (-(b_ex a * b_ex c * (1 / (b_ex a + b_ex c))) * b_d a c) * b_norm (b_ex a + b_ex c) * (rexp (-(b_ex b * b_ex d * (1 / (b_ex b + b_ex d))) * b_d b d) * b_norm (b_ex b + b_ex d)) * F (1 / (b_ex a + b_ex c) + 1 / (b_ex b + b_ex d)) (∑ k ∈ range 3, (b_P a c k - b_P b d k) ^ 2) -/ ring
theorem Tf_pr (i j) : Tf (pr i) (pr j) = b_T i j := by
  have e (i) : ev (pr i) = gto (b_ex i) (vec (b_x i)) 0 := by ext x; /-> x : Space  ⊢ ev (pr i) x = gto (b_ex i) (vec (b_x i)) 0 x -/ simp [ev, pr, gs, gto]
  have hp := add_pos (ex_pos i) (ex_pos j)
  --> hp : 0 < b_ex i + b_ex j
  have s (A B) : qm_slopes (b_ex i) A 0 (b_ex j) B 0 = qm_overlap (b_ex i) A 0 (b_ex j) B 0 *
      (2 * (b_ex i * b_ex j * b_s i j) * (1 - 2 * (b_ex i * b_ex j * b_s i j) * (A - B) ^ 2)) := by
    simp [qm_slopes, qm_overlap, qm_product, qm_expansion, b_s]; field_simp; /-> ⊢ b_ex i * b_ex j * (2 * b_ex i * b_ex j * (A - B) * (B - A) + (b_ex i + b_ex j)) = b_ex i * b_ex j * (b_ex i + b_ex j - 2 * b_ex i * b_ex j * (A - B) ^ 2) -/ ring
  simp only [b_T, ← Sf_pr, Sf_ap, Tf_ap, e, gto_slopes hp, gto_overlap hp, Pi.zero_apply, s]
  simp only [Fin.sum_univ_three, Fin.prod_univ_three]
  simp [b_d, sum_range_succ, vec]; ring
def fn (i : ℕ) : O := ∑ g ∈ range (b_fn i), b_fc i g • pr (b_fi i g)
theorem bsum {V : Type} [AddCommGroup V] [Module ℝ V] {ι κ} (B : BF V) (s : Finset ι) (t : Finset κ) (a : ι → ℝ) (b : κ → ℝ) (f : ι → V) (g : κ → V) :
    B (∑ i ∈ s, a i • f i) (∑ j ∈ t, b j • g j) = ∑ i ∈ s, a i * ∑ j ∈ t, b j * B (f i) (g j) := …  -- left out, as it's much like another proof
theorem lsum {V : Type} [AddCommGroup V] [Module ℝ V] {ι} (B : BF V) (s : Finset ι) (a : ι → ℝ) (f : ι → V) (g : V) :
    B (∑ i ∈ s, a i • f i) g = ∑ i ∈ s, a i * B (f i) g := by simp
theorem rsum {V : Type} [AddCommGroup V] [Module ℝ V] {ι} (B : BF V) (s : Finset ι) (a : ι → ℝ) (f : ι → V) (g : V) :
    B g (∑ i ∈ s, a i • f i) = ∑ i ∈ s, a i * B g (f i) := by simp
theorem nuclei_eq : nuclei = nucleiOf 4 b_Z b_R := by
  simp [nuclei, nucleiOf, List.range_succ, b_Z, b_R]
theorem rep_eq : nuclearRepulsion nuclei = b_rep := by rw [nuclei_eq, nuclearRepulsion_nucleiOf]; /-> ⊢ ∑ a ∈ range 4, ∑ b ∈ range a, b_Z a * b_Z b / √(∑ k ∈ range 3, (b_R a k - b_R b k) ^ 2) = b_rep -/ rfl
end W
end
end

-- Module Eri
section
noncomputable section
namespace W
open QM Numerics Real Finset
theorem t_succ (i) : e_t (i + 1) = e_t i + i + 1 := by
  unfold e_t; rw [show (i + 1) * (i + 1 + 1) = i * (i + 1) + 2 * (i + 1) by ring]; omega
theorem A_succ (k) : e_A (k + 1) = e_A k + if e_t (e_A k + 1) ≤ k + 1 then 1 else 0 := by
  rw [e_A]; /-> ⊢ (if k + 1 = 0 then 0 else e_A (k + 1 - 1) + if (e_A (k + 1 - 1) + 1) * (e_A (k + 1 - 1) + 2) / 2 ≤ k + 1 then 1 else 0) = … -/ rfl
theorem A_spec (i) : ∀ j ≤ i, e_A (e_t i + j) = i := by
  induction i with
  --> ⊢ ∀ j ≤ 0, e_A (e_t 0 + j) = 0
  | zero => simp [e_t]; rw [e_A]; /-> ⊢ (if 0 = 0 then 0 else e_A (0 - 1) + if (e_A (0 - 1) + 1) * (e_A (0 - 1) + 2) / 2 ≤ 0 then 1 else 0) = 0 -/ simp
  | succ i ih =>
    --> ih : ∀ j ≤ i, e_A (e_t i + j) = i  ⊢ ∀ j ≤ i + 1, e_A (e_t (i + 1) + j) = i + 1
    intro j
    --> j : ℕ  ⊢ j ≤ i + 1 → e_A (e_t (i + 1) + j) = i + 1
    induction j with
    --> ⊢ 0 ≤ i + 1 → e_A (e_t (i + 1) + 0) = i + 1
    | zero => intro _; rw [add_zero, t_succ, A_succ, ih i le_rfl, t_succ]; /-> a✝ : 0 ≤ i + 1  ⊢ (i + if e_t i + i + 1 ≤ e_t i + i + 1 then 1 else 0) = i + 1 -/ simp
    --> jh : j ≤ i + 1 → e_A (e_t (i + 1) + j) = i + 1  ⊢ j + 1 ≤ i + 1 → e_A (e_t (i + 1) + (j + 1)) = i + 1
    | succ j jh => intro h; /-> h : j + 1 ≤ i + 1 -/ rw [← add_assoc, A_succ, jh (by omega), t_succ (i + 1), if_neg (by omega)]
theorem ix_spec {α : Type} (F : ℕ → ℕ → α) (h : ∀ i j, F i j = F j i) (i j) : F (e_A (e_ix i j)) (e_B (e_ix i j)) = F i j := by
  unfold e_ix e_B; split_ifs with c
  --> c : j ≤ i  ⊢ F (e_A (e_t i + j)) (e_t i + j - e_t (e_A (e_t i + j))) = F i j
  · simp [A_spec _ _ c]
  --> c : ¬j ≤ i  ⊢ F (e_A (e_t j + i)) (e_t j + i - e_t (e_A (e_t j + i))) = F i j
  · simp [A_spec j i (by omega), h i]
def tri2 (n : ℕ → ℕ) (c : ℕ → ℕ → ℝ) (i : ℕ → ℕ → ℕ) (F : ℕ → ℝ) (a b : ℕ) : ℝ :=
  ∑ g ∈ range (n a), c a g * ∑ h ∈ range (n b), c b h * F (e_ix (i a g) (i b h))
def cmb (n : ℕ → ℕ) (c : ℕ → ℕ → ℝ) (i : ℕ → ℕ → ℕ) (f : ℕ → O) (a : ℕ) : O := ∑ g ∈ range (n a), c a g • f (i a g)
def dn (f : ℕ → O) (k : ℕ) : O := ml (f (e_A k)) (f (e_B k))
theorem dn_ix (f i j) : dn f (e_ix i j) = ml (f i) (f j) := ix_spec (fun i j => ml (f i) (f j)) (fun _ _ => ml_comm ..) i j
theorem tri2_eq (n c i f a b) (B : BF O) (u) : tri2 n c i (fun k => B u (dn f k)) a b = B u (ml (cmb n c i f a) (cmb n c i f b)) := by
  simp only [tri2, dn_ix, cmb]
  --> ⊢ ∑ x ∈ range (n a), c a x * ∑ x_1 ∈ range (n b), c b x_1 * (B u) ((ml (f (i a x))) (f (i b x_1))) = (B u) ((ml (∑ g ∈ range (n a), c a g • f (i a g))) (∑ g ∈ range (n b), c b g • f (i b g)))
  exact (bsum (ml.compr₂ (B u)) ..).symm
def stp (n : ℕ → ℕ) (c : ℕ → ℕ → ℝ) (i : ℕ → ℕ → ℕ) (E : ℕ → ℝ) (k : ℕ) : ℝ :=
  tri2 n c i (fun x => tri2 n c i (fun y => E (e_ix x y)) (e_A (e_A k)) (e_B (e_A k))) (e_A (e_B k)) (e_B (e_B k))
def IsEri (B : BF O) (f : ℕ → O) (E : ℕ → ℝ) := ∀ k, E k = B (dn f (e_A k)) (dn f (e_B k))
variable {B : BF O} {f : ℕ → O} {E : ℕ → ℝ}
theorem IsEri.ix (h : IsEri B f E) (s : ∀ f g, B f g = B g f) (x y) : E (e_ix x y) = B (dn f x) (dn f y) :=
  (h _).trans (ix_spec (fun x y => B (dn f x) (dn f y)) (fun _ _ => s ..) x y)
theorem IsEri.step (h : IsEri B f E) (s : ∀ f g, B f g = B g f) (n c i) : IsEri B (cmb n c i f) (stp n c i E) := by
  intro k
  --> k : ℕ  ⊢ stp n c i E k = (B (dn (cmb n c i f) (e_A k))) (dn (cmb n c i f) (e_B k))
  simp only [stp, h.ix s, tri2_eq]
  --> ⊢ tri2 n c i (fun x => (B (dn f x)) ((ml (cmb n c i f (e_A (e_A k)))) (cmb n c i f (e_B (e_A k))))) (e_A (e_B k)) (e_B (e_B k)) = …
  simp only [s (dn f _), tri2_eq]; /-> ⊢ (B …) ((ml (cmb n c i f (e_A (e_B k)))) (cmb n c i f (e_B (e_B k)))) = … -/ rfl
end W
end
end

-- Module Up
def Up.Facts : Prop :=
  (∀ «i» : ℕ, «i» < (Numerics.«u_M») → (((0 : ℝ) < (Numerics.«u_W» «i» «i»)) ∧ (∀ «p» : ℕ, «p» < (Numerics.«u_M») → ((«p» ≤ «i») ∨ ((Numerics.«v_C» «i» «p») = (0 : ℝ)))))) ∧
  (∀ «d» : ℕ, «d» < (Numerics.«u_D») → ((∀ «i» : ℕ, «i» < (6 : ℕ) → (((Numerics.«u_a» «d» «i») < ((2 : ℕ) * (Numerics.«u_M»))) ∧ (∀ «j» : ℕ, «j» < (6 : ℕ) → ((«i» = «j») ∨ ((Numerics.«u_a» «d» «i») ≠ (Numerics.«u_a» «d» «j»)))))) ∧ (∀ «s» : ℕ, «s» < (2 : ℕ) → ((∑ «i» ∈ Finset.range (6 : ℕ), (if (((Numerics.«u_a» «d» «i») % (2 : ℕ)) = «s») then (1 : ℕ) else (0 : ℕ))) = (3 : ℕ))))) ∧
  True
section
noncomputable section
namespace W
open QM Numerics Finset CI
def ub : ℕ → O := cmb u_n u_C u_J (cmb u_fn u_fc u_fi fun i => pr (u_o + i))
def uo : ℕ → O := cmb v_n v_C v_J ub
def uE : ℕ → ℝ := stp v_n v_C v_J (stp u_n u_C u_J (stp u_fn u_fc u_fi fun k => u_K (e_A (e_A k)) (e_B (e_A k)) (e_A (e_B k)) (e_B (e_B k))))
theorem uE_eq (p q r s) : uE (e_ix (e_ix p q) (e_ix r s)) = ∫ y, ∫ z, (ev (uo p) * ev (uo q)) y * (ev (uo r) * ev (uo s)) z / ‖y - z‖ := by
  have h : IsEri (Jf ker_inv) (fun i => pr (u_o + i)) fun k => u_K (e_A (e_A k)) (e_B (e_A k)) (e_A (e_B k)) (e_B (e_B k)) := fun k => (Jf_pr ..).symm
  have h : IsEri (Jf ker_inv) uo uE := ((h.step (Jf_comm _) u_fn u_fc u_fi).step (Jf_comm _) u_n u_C u_J).step (Jf_comm _) v_n v_C v_J
  rw [h.ix (Jf_comm _), dn_ix, dn_ix, Jf_ap]; simp only [mul_one_div]; /-> ⊢ ∫ (x : Space) (y : Space), ev ((ml (uo p)) (uo q)) x * ev ((ml (uo r)) (uo s)) y / ‖x - y‖ = … -/ rfl
theorem uh_eq (p q) : form₁ (fun y => -(nuclei.map fun n => n.1 / ‖y - n.2‖).sum) (ev (uo p)) (ev (uo q)) = u_h p q := by
  let B : BF O := Tf - ∑ A ∈ range 4, b_Z A • Vf ker_inv A
  have e (i j) : B (pr i) (pr j) = u_p 1 i j := by simp [B, Tf_pr, Vf_pr, u_p]
  trans B (uo p) (uo q)
  --> ⊢ form₁ (fun y => -(List.map (fun n => n.1 / ‖y - n.2‖) nuclei).sum) (ev (uo p)) (ev (uo q)) = (B (uo p)) (uo q)
  · simp only [nuclei_eq, sum_nucleiOf]
    --> ⊢ form₁ (fun y => -∑ x ∈ range 4, b_Z x / ‖y - !₂[b_R x 0, b_R x 1, b_R x 2]‖) (ev (uo p)) (ev (uo q)) = (B (uo p)) (uo q)
    rw [form_split (by fun_prop), pf_ap]
    --> ⊢ (Tf (uo p)) (uo q) + ∫ (x : Space), (-∑ x_1 ∈ range 4, b_Z x_1 / ‖x - !₂[b_R x_1 0, b_R x_1 1, b_R x_1 2]‖) * (ev (uo p) x * ev (uo q) x) = (B (uo p)) (uo q)
    simp only [neg_mul, integral_neg, sum_mul]
    --> ⊢ (Tf (uo p)) (uo q) + -∫ (a : Space), ∑ i ∈ range 4, b_Z i / ‖a - !₂[b_R i 0, b_R i 1, b_R i 2]‖ * (ev (uo p) a * ev (uo q) a) = (B (uo p)) (uo q)
    rw [integral_finsetSum _ fun _ _ => by fun_prop]
    --> ⊢ (Tf (uo p)) (uo q) + -∑ i ∈ range 4, ∫ (a : Space), … = (B (uo p)) (uo q)
    simp [B, Vf_ap, sub_eq_add_neg, div_eq_mul_inv, mul_assoc, integral_const_mul, Rn, vec]
  --> ⊢ (B (uo p)) (uo q) = u_h p q
  · simp only [uo, ub, cmb, bsum, e]; /-> ⊢ ∑ x ∈ range (v_n p), v_C p x * ∑ x_1 ∈ range (v_n q), v_C q x_1 * ∑ x_2 ∈ range (u_n (v_J p x)), u_C (v_J p x) x_2 * ∑ x_3 ∈ range (u_n (v_J q x_1)), u_C (v_J q x_1) x_3 * ∑ x_4 ∈ range (u_fn (u_J (v_J p x) x_2)), u_fc (u_J (v_J p x) x_2) x_4 * ∑ x_5 ∈ range (u_fn (u_J (v_J q x_1) x_3)), u_fc (u_J (v_J q x_1) x_3) x_5 * u_p 1 (u_o + u_fi (u_J (v_J p x) x_2) x_4) (u_o + u_fi (u_J (v_J q x_1) x_3) x_5) = u_h p q -/ rfl
theorem uo_on (h : Up.Facts) : Orbitals u_M fun p => ev (uo p) := by
  have o := orbitals_of_gramSchmidt (M := u_M) (n := u_M) (b := fun p => ev (ub p)) (U := v_C) (fun _ _ => trial_ev _) (u_r 0) (fun i p => if i = p then 1 else 0) u_W
    (fun p _ q _ => by rw [← Sf_ap]; simp only [ub, cmb, bsum, Sf_pr]; /-> p : ℕ;  x✝¹ : p < u_M;  q : ℕ;  x✝ : q < u_M  ⊢ ∑ x ∈ range (u_n p), u_C p x * ∑ x_1 ∈ range (u_n q), u_C q x_1 * ∑ x_2 ∈ range (u_fn (u_J p x)), u_fc (u_J p x) x_2 * ∑ x_3 ∈ range (u_fn (u_J q x_1)), u_fc (u_J q x_1) x_3 * b_S (u_o + u_fi (u_J p x) x_2) (u_o + u_fi (u_J q x_1) x_3) = u_r 0 p q -/ rfl)
    (fun j hj i hi => by rw [u_W]; simp [hj, hi.trans_lt hj]) (fun i p => by rw [v_C]) fun i hi => (h.1 i hi).1
  --> o : Orbitals u_M (combine u_M (fun p => ev (ub p)) v_C)
  have e (i) (hi : i < u_M) : ev (uo i) = combine u_M (fun p => ev (ub p)) v_C i := by
    ext x; rw [uo, cmb, ev_sum]
    --> x : Space
    --> ⊢ (fun x => ∑ i_1 ∈ range (v_n i), ev (v_C i i_1 • ub (v_J i i_1)) x) x = combine u_M (fun p => ev (ub p)) v_C i x
    refine sum_subset (range_mono hi) fun p a b => ?_
    --> p : ℕ;  a : p ∈ range u_M;  b : p ∉ range (v_n i)  ⊢ ev (v_C i p • ub (v_J i p)) x = 0
    simp [((h.1 i hi).2 p (mem_range.1 a)).resolve_left (by simpa [v_n] using b)]
  exact ⟨fun _ _ => trial_ev _, fun i hi j hj => by simp only [e i hi, e j hj]; /-> i : ℕ;  hi : i < u_M;  j : ℕ;  hj : j < u_M  ⊢ ∫ (y : Space), combine u_M (fun p => ev (ub p)) v_C i y * combine u_M (fun p => ev (ub p)) v_C j y = if i = j then 1 else 0 -/ exact o.2 i hi j hj⟩
def DS (d : ℕ) : Finset ℕ := (range 6).image (u_a d)
theorem uout (d p) : u_out d p = if p ∈ DS d then 0 else 1 := by
  rw [u_out, ← ite_not (p ∈ _)]; /-> ⊢ (if (∑ i ∈ range 6, if u_a d i = p then 1 else 0) = 0 then 1 else 0) = if p ∉ DS d then 1 else 0 -/ exact if_congr (by simp only [sum_eq_zero_iff]; simp [DS]) rfl rfl
theorem umiss (d e p r) : u_miss d e p r = 0 ↔ ((DS d).erase p).erase r ⊆ DS e := by
  simp only [u_miss, sum_eq_zero_iff, uout, subset_iff, mem_erase, DS.eq_1 d, mem_image]; /-> ⊢ (∀ i ∈ range 6, (if u_a d i = p ∨ u_a d i = r then 0 else if u_a d i ∈ DS e then 0 else 1) = 0) ↔ ∀ ⦃x : ℕ⦄, (x ≠ r ∧ x ≠ p ∧ ∃ a ∈ range 6, u_a d a = x) → x ∈ DS e -/ grind
def utwo (E : ℕ → ℝ) (d e : ℕ) : ℝ := ∑ i ∈ range 6, ∑ j ∈ range 6,
  if u_a d j ≠ u_a d i ∧ u_miss d e (u_a d i) (u_a d j) = 0 then ∑ k ∈ range 6,
  if u_a d i % 2 = u_a e k % 2 ∧ (u_a e k = u_a d i ∨ u_a e k = u_a d j ∨ u_out d (u_a e k) ≠ 0) then ∑ l ∈ range 6,
  if u_a d j % 2 = u_a e l % 2 ∧ u_a e l ≠ u_a e k ∧ (u_a e l = u_a d i ∨ u_a e l = u_a d j ∨ u_out d (u_a e l) ≠ 0) then
  E (e_ix (e_ix (u_a d i / 2) (u_a e k / 2)) (e_ix (u_a d j / 2) (u_a e l / 2))) * (u_ph d i * u_ph d j * u_ph e k * u_ph e l)
    * (if u_a d i < u_a d j then -1 else 1) * (if u_a e k < u_a e l then -1 else 1) else 0 else 0 else 0
def uel (G : ℕ → ℝ) (E : ℝ) (d e : ℕ) : ℝ := if 2 < u_far d e then 0 else u_c d * ((if u_far d e = 0 then b_rep - E else 0) + u_one d e + utwo G d e / 2)
theorem uval (E) : u_val E = ∑ e ∈ range u_D, u_c e * (2 * ∑ d ∈ range e, uel uE E d e + uel uE E e e) := rfl
structure Good (d : ℕ) : Prop where
  inj : Set.InjOn (u_a d) (range 6)
  sub : DS d ⊆ range (2 * u_M)
theorem good (h : Up.Facts) {d} (hd : d < u_D) : Good d :=
  ⟨fun i hi j hj e => (((h.2.1 d hd).1 i (mem_range.1 hi)).2 j (mem_range.1 hj)).resolve_right (not_not.2 e),
    image_subset_iff.2 fun i hi => mem_range.2 ((h.2.1 d hd).1 i (mem_range.1 hi)).1⟩
section
variable {d e : ℕ} (a : Good d) (b : Good e)
include a
theorem Good.card : (DS d).card = 6 := card_image_of_injOn a.inj
theorem Good.ph (k) : u_ph d k = phase (u_a d k) (DS d) := by rw [phase, DS, prod_image a.inj]; /-> ⊢ u_ph d k = ∏ x ∈ range 6, if u_a d x < u_a d k then -1 else 1 -/ rfl
theorem Good.sum {f : ℕ → ℝ} (h : ∀ p ∉ DS d, f p = 0) : ∑ p ∈ range (2 * u_M), f p = ∑ i ∈ range 6, f (u_a d i) :=
  (sum_subset a.sub fun p _ => h p).symm.trans (sum_image a.inj)
theorem Good.far : u_far d e = (DS d \ DS e).card := by
  rw [sdiff_eq_filter, card_filter, DS.eq_1 d, sum_image a.inj]; /-> ⊢ u_far d e = ∑ x ∈ range 6, if u_a d x ∉ DS e then 1 else 0 -/ simp only [u_far, uout, ite_not]
theorem Good.dot {A B} (h : A ⊆ DS d) (c : A.card = B.card) : dot (2 * u_M) (basis A) (basis B) = if A ⊆ B then 1 else 0 := by
  rw [dot_basis (h.trans a.sub), basis, Pi.single_apply]
  --> ⊢ (if A = B then 1 else 0) = if A ⊆ B then 1 else 0
  exact if_congr ⟨fun h => h.subset, fun h => eq_of_subset_of_card_le h c.ge⟩ rfl rfl
omit a in
theorem ite_S (c : Prop) [Decidable c] (s : Finset ℕ) (f : ℕ → ℝ) : (if c then ∑ i ∈ s, f i else 0) = ∑ i ∈ s, if c then f i else 0 := by split_ifs <;> simp
omit a in
theorem ph_er {p r A} (h : p ∈ A) : phase r (A.erase p) = phase r A * if p < r then -1 else 1 := by
  rw [phase, phase, ← mul_prod_erase A _ h]; /-> ⊢ (∏ q ∈ A.erase p, if q < r then -1 else 1) = ((if p < r then -1 else 1) * ∏ x ∈ A.erase p, if x < r then -1 else 1) * if p < r then -1 else 1 -/ split_ifs <;> ring
include b
theorem elem_eq (c : ℝ) (G : ℕ → ℝ) : element (2 * u_M) (· % 2) c (fun p q => u_h (p / 2) (q / 2))
    (fun p q r s => G (e_ix (e_ix (p / 2) (q / 2)) (e_ix (r / 2) (s / 2)))) (basis (DS d)) (basis (DS e)) =
    (if u_far d e = 0 then c else 0) + u_one d e + utwo G d e / 2 := by
  have m (d) {i} (h : i ∈ range 6) : u_a d i ∈ DS d := mem_image_of_mem _ h
  have z1 {p A} (h : p ∉ A) : ann p (basis A) = 0 := by simp [ann_basis, h]
  have z2 {p A} (h : p ∉ A) (r) : ann p (ann r (basis A)) = 0 := by rw [ann_ann, z1 h]; /-> ⊢ -(ann r) 0 = 0 -/ simp
  have uo (d p) : u_out d p ≠ 0 ↔ p ∉ DS d := by simp [uout]
  unfold element; refine congrArg₂ (· + ·) (congrArg₂ (· + ·) ?_ ?_) (congrArg (· / 2) ?_)
  --> ⊢ c * ((dot (2 * u_M)) (basis (DS d))) (basis (DS e)) = if u_far d e = 0 then c else 0
  · simp [a.dot subset_rfl (a.card.trans b.card.symm), a.far]
  --> ⊢ ∑ p ∈ range (2 * u_M), ∑ q ∈ range (2 * u_M), (if (fun x => x % 2) p = (fun x => x % 2) q then (fun p q => u_h (p / 2) (q / 2)) p q else 0) * ((dot (2 * u_M)) ((ann p) (basis (DS d)))) ((ann q) (basis (DS e))) = u_one d e
  · rw [a.sum fun p h => by simp [z1 h]]; refine sum_congr rfl fun i hi => ?_
    --> i : ℕ;  hi : i ∈ range 6  ⊢ (long)
    rw [b.sum fun p h => by simp [z1 h], ite_S]; refine sum_congr rfl fun k hk => ?_
    --> k : ℕ;  hk : k ∈ range 6
    --> ⊢ (if (fun x => x % 2) (u_a d i) = (fun x => x % 2) (u_a e k) then (fun p q => u_h (p / 2) (q / 2)) (u_a d i) (u_a e k) else 0) * ((dot (2 * u_M)) ((ann (u_a d i)) (basis (DS d)))) ((ann (u_a e k)) (basis (DS e))) = if u_miss d e (u_a d i) (u_a d i) = 0 then if u_a e k = u_a d i ∨ u_out d (u_a e k) ≠ 0 then (if u_a d i % 2 = u_a e k % 2 then u_h (u_a d i / 2) (u_a e k / 2) else 0) * (u_ph d i * u_ph e k) else 0 else 0
    simp only [ann_basis, m d hi, m e hk, if_true, map_smul, LinearMap.smul_apply, smul_eq_mul, a.ph, b.ph, umiss, uo, erase_idem]
    --> ⊢ … * (phase (u_a e k) (DS e) * (phase (u_a d i) (DS d) * ((dot (2 * u_M)) (basis ((DS d).erase (u_a d i)))) (basis ((DS e).erase (u_a e k))))) = if (DS d).erase (u_a d i) ⊆ DS e then if u_a e k = u_a d i ∨ u_a e k ∉ DS d then (if u_a d i % 2 = u_a e k % 2 then u_h (u_a d i / 2) (u_a e k / 2) else 0) * (phase (u_a d i) (DS d) * phase (u_a e k) (DS e)) else 0 else 0
    rw [a.dot (erase_subset ..) (by simp [m d hi, m e hk, a.card, b.card])]
    --> ⊢ … * (phase (u_a e k) (DS e) * (phase (u_a d i) (DS d) * if (DS d).erase (u_a d i) ⊆ (DS e).erase (u_a e k) then 1 else 0)) = …
    simp only [subset_erase, mem_erase]; /-> ⊢ … * (phase (u_a e k) (DS e) * (phase (u_a d i) (DS d) * if (DS d).erase (u_a d i) ⊆ DS e ∧ ¬(u_a e k ≠ u_a d i ∧ u_a e k ∈ DS d) then 1 else 0)) = … -/ split_ifs <;> first | ring1 | (exfalso; clear z1 z2 uo m; grind)
  --> ⊢ ∑ p ∈ range (2 * u_M), ∑ q ∈ range (2 * u_M), ∑ r ∈ range (2 * u_M), ∑ s ∈ range (2 * u_M), (if (fun x => x % 2) p = (fun x => x % 2) q ∧ (fun x => x % 2) r = (fun x => x % 2) s then … p q r s else 0) * ((dot (2 * u_M)) ((ann r) ((ann p) (basis (DS d))))) ((ann s) ((ann q) (basis (DS e)))) = utwo G d e
  · rw [a.sum fun p h => by simp [z1 h]]; refine sum_congr rfl fun i hi => ?_
    --> i : ℕ;  hi : i ∈ range 6  ⊢ (long)
    rw [sum_comm, a.sum fun p h => by simp [z2 h]]; refine sum_congr rfl fun j hj => ?_
    --> j : ℕ;  hj : j ∈ range 6  ⊢ (long)
    rw [b.sum fun p h => by simp [z1 h], ite_S]; refine sum_congr rfl fun k hk => ?_
    --> k : ℕ;  hk : k ∈ range 6  ⊢ (long)
    rw [b.sum fun p h => by simp [z2 h], ite_S, ite_S]; refine sum_congr rfl fun l hl => ?_
    --> l : ℕ;  hl : l ∈ range 6  ⊢ (long)
    simp only [ann_basis, m d hi, m e hk, m d hj, m e hl, mem_erase, and_true, if_true, map_smul, a.ph, b.ph, umiss, uo]
    by_cases x : u_a d j = u_a d i
    --> x : u_a d j = u_a d i  ⊢ (long)
    · simp [x]
    --> x : ¬u_a d j = u_a d i  ⊢ (long)
    by_cases y : u_a e l = u_a e k
    --> y : u_a e l = u_a e k  ⊢ (long)
    · simp [y]
    --> y : ¬u_a e l = u_a e k  ⊢ (long)
    simp only [ne_eq, x, y, not_false_eq_true, if_true, map_smul, LinearMap.smul_apply, smul_eq_mul, true_and, ph_er (m d hi), ph_er (m e hk)]
    rw [a.dot ((erase_subset ..).trans (erase_subset ..)) (by simp [m d hi, m e hk, m d hj, m e hl, x, y, a.card, b.card])]
    generalize (if u_a d i < u_a d j then -1 else 1 : ℝ) = X
    --> X : ℝ  ⊢ (long)
    generalize (if u_a e k < u_a e l then -1 else 1 : ℝ) = Y
    --> Y : ℝ  ⊢ (long)
    simp only [subset_erase, mem_erase]; split_ifs <;> first | ring1 | (exfalso; clear z1 z2 uo m; grind)
omit b in
theorem uel_eq (G E) : uel G E d e = u_c d * ((if u_far d e = 0 then b_rep - E else 0) + u_one d e + utwo G d e / 2) := by
  refine ite_eq_right_iff.2 fun h => ?_
  --> h : 2 < u_far d e
  --> ⊢ 0 = u_c d * ((if u_far d e = 0 then b_rep - E else 0) + u_one d e + utwo G d e / 2)
  have n (p r) : u_miss d e p r ≠ 0 := fun c => by
    --> p r : ℕ;  c : u_miss d e p r = 0  ⊢ False
    rw [umiss] at c; rw [a.far] at h
    --> h : 2 < #(DS d \ DS e);  c : ((DS d).erase p).erase r ⊆ DS e
    exact h.not_ge ((card_le_card (t := {p, r}) (by grind)).trans card_le_two)
  simp [u_one, utwo, n, show u_far d e ≠ 0 by omega]
end
theorem upper (h : Up.Facts) {E : ℝ} (hE : u_val E < 0) : quantity < E := by
  have o := SpinOrbitals.interleave (φ := fun _ p => ev (uo p)) fun _ _ => uo_on h
  --> o : CI.SpinOrbitals (2 * u_M) (fun x => x % 2) fun p => ev (uo (p / 2))
  have m (d) (hd : d < u_D) : basis (DS d) ∈ sector (2 * u_M) (· % 2) 3 3 := by
    have g := good h hd
    --> g : Good d
    refine basis_mem ⟨g.sub, g.card, ?_, ?_⟩ <;> rw [card_filter, DS, sum_image g.inj] <;> exact (h.2.1 d hd).2 _ (by omega)
  let v : CI.Vec := ∑ d ∈ range u_D, u_c d • basis (DS d)
  have hv : v ∈ sector (2 * u_M) (· % 2) 3 3 := Submodule.sum_mem _ fun d hd => Submodule.smul_mem _ _ (m d (mem_range.1 hd))
  let L := element (2 * u_M) (· % 2) (b_rep - E) (fun p q => u_h (p / 2) (q / 2)) (fun p q r s => uE (e_ix (e_ix (p / 2) (q / 2)) (e_ix (r / 2) (s / 2))))
  let w := wave 6 3 (2 * u_M) (· % 2) fun p => ev (uo (p / 2))
  have k {u v} (hu : u ∈ sector (2 * u_M) (· % 2) 3 3) (hv : v ∈ sector (2 * u_M) (· % 2) 3 3) : L u v = form (molecule 6 3 nuclei) (w u) (w v) - E * ∫ x, w u x * w v x := by
    rw [element_wave (elements_molecule 6 3 nuclei) o rfl hu hv, overlap_wave (N := 6) o rfl hu hv]
    --> ⊢ L u v = element (2 * u_M) (fun x => x % 2) (nuclearRepulsion nuclei) (fun p q => form₁ (fun y => -(List.map (fun n => n.1 / ‖y - n.2‖) nuclei).sum) (ev (uo (p / 2))) (ev (uo (q / 2)))) (fun p q r s => ∫ (y : Space) (z : Space), (ev (uo (p / 2)) * ev (uo (q / 2))) y * (ev (uo (r / 2)) * ev (uo (s / 2))) z / ‖y - z‖) u v - E * ((dot (2 * u_M)) u) v
    simp only [uh_eq, ← uE_eq, rep_eq, L, element]; ring
  refine (regular_molecule 6 3 nuclei).groundEnergy_lt (φ := w v) ((smoothable_pauli 3).admits (trial_wave o) pauli_wave) ?_
  --> ⊢ (molecule 6 3 nuclei).energy (w v) < E * ∫ (x : Config 6), w v x ^ 2
  simp only [sq]; rw [← sub_neg, ← form_self, ← k hv hv]
  --> ⊢ L v v < 0
  refine lt_of_eq_of_lt ((element_sum ..).trans ?_) hE
  --> ⊢ ∑ i ∈ range u_D, ∑ j ∈ range u_D, u_c i * element (2 * u_M) (fun x => x % 2) (b_rep - E) (fun p q => u_h (p / 2) (q / 2)) (fun p q r s => uE (e_ix (e_ix (p / 2) (q / 2)) (e_ix (r / 2) (s / 2)))) (basis (DS i)) (basis (DS j)) * u_c j = u_val E
  rw [uval]
  --> ⊢ … = ∑ e ∈ range u_D, u_c e * (2 * ∑ d ∈ range e, uel uE E d e + uel uE E e e)
  have q {d e} (hd : d < u_D) (he : e < u_D) : uel uE E d e = u_c d * L (basis (DS d)) (basis (DS e)) := by
    rw [uel_eq (good h hd), ← elem_eq (good h hd) (good h he)]
  have s {d e} (hd : d < u_D) (he : e < u_D) : L (basis (DS d)) (basis (DS e)) = L (basis (DS e)) (basis (DS d)) := by
    rw [k (m d hd) (m e he), k (m e he) (m d hd), form_comm]; /-> ⊢ form (molecule 6 3 nuclei) (w (basis (DS e))) (w (basis (DS d))) - E * ∫ (x : Config 6), w (basis (DS d)) x * w (basis (DS e)) x = form (molecule 6 3 nuclei) (w (basis (DS e))) (w (basis (DS d))) - E * ∫ (x : Config 6), w (basis (DS e)) x * w (basis (DS d)) x -/ simp only [mul_comm]
  suffices ∀ n ≤ u_D, ∑ d ∈ range n, ∑ e ∈ range n, u_c d * L (basis (DS d)) (basis (DS e)) * u_c e =
    ∑ e ∈ range n, u_c e * (2 * ∑ d ∈ range e, uel uE E d e + uel uE E e e) from this _ le_rfl
  --> ⊢ ∀ n ≤ u_D, ∑ d ∈ range n, ∑ e ∈ range n, u_c d * L (basis (DS d)) (basis (DS e)) * u_c e = ∑ e ∈ range n, …
  intro n
  --> n : ℕ  ⊢ n ≤ u_D → …
  induction n with
  --> ⊢ 0 ≤ u_D → ∑ d ∈ range 0, ∑ e ∈ range 0, … = ∑ e ∈ range 0, …
  | zero => simp
  | succ n ih =>
    --> ih : n ≤ u_D → ∑ d ∈ range n, ∑ e ∈ range n, u_c d * L (basis (DS d)) (basis (DS e)) * u_c e = ∑ e ∈ range n, u_c e * (2 * ∑ d ∈ range e, uel uE E d e + uel uE E e e)
    --> ⊢ n + 1 ≤ u_D → ∑ d ∈ range (n + 1), ∑ e ∈ range (n + 1), … = ∑ e ∈ range (n + 1), …
    intro hn
    --> hn : n + 1 ≤ u_D
    rw [sum_range_succ, sum_range_succ, sum_range_succ, ← ih (by omega), q hn hn]
    --> ⊢ ∑ x ∈ range n, ∑ e ∈ range (n + 1), u_c x * L (basis (DS x)) (basis (DS e)) * u_c e + (∑ x ∈ range n, u_c n * L (basis (DS n)) (basis (DS x)) * u_c x + u_c n * L (basis (DS n)) (basis (DS n)) * u_c n) = ∑ d ∈ range n, ∑ e ∈ range n, … + u_c n * (2 * ∑ d ∈ range n, uel uE E d n + u_c n * L (basis (DS n)) (basis (DS n)))
    simp only [sum_range_succ, sum_add_distrib]
    --> ⊢ ∑ x ∈ range n, ∑ e ∈ range n, … + ∑ x ∈ range n, u_c x * L (basis (DS x)) (basis (DS n)) * u_c n + … = ∑ x ∈ range n, ∑ e ∈ range n, u_c x * L (basis (DS x)) (basis (DS e)) * u_c e + …
    have : ∑ d ∈ range n, u_c d * L (basis (DS d)) (basis (DS n)) * u_c n + ∑ d ∈ range n, u_c n * L (basis (DS n)) (basis (DS d)) * u_c d = u_c n * (2 * ∑ d ∈ range n, uel uE E d n) := by
      rw [← sum_add_distrib, mul_sum, mul_sum]; refine sum_congr rfl fun d hd => ?_
      --> d : ℕ;  hd : d ∈ range n  ⊢ … + … = u_c n * (2 * uel uE E d n)
      have := (mem_range.1 hd).trans hn
      --> this : d < u_D
      rw [q this hn, s this hn]; /-> ⊢ u_c d * L (basis (DS n)) (basis (DS d)) * u_c n + … = u_c n * (2 * (u_c d * L (basis (DS n)) (basis (DS d)))) -/ ring
    linarith
end W
end
end

-- Module UpV
def UpV.Facts : Prop :=
  (((Numerics.«u_val» (-(16.149370 : ℝ)))) < (0 : ℝ)) ∧
  True
section

end

-- Module Pair
def Pair.Facts : Prop :=
  (((0 : ℝ) < (Numerics.«p_c»)) ∧ (((0 : ℝ) < (Numerics.«p_b»)) ∧ (((Numerics.«p_c») ≤ ((200 : ℝ) * (Numerics.«p_b»))) ∧ (((Numerics.«p_c») / (Numerics.«p_b»)) ≤ Numerics.«p_tail»)))) ∧
  (∀ «i» : ℕ, «i» < (300000 : ℕ) → ((((Numerics.«p_e» «i») * (Numerics.«p_r» («i» + (1 : … (the rest restates the numerics in Lean)
section
noncomputable section
namespace W
open QM Numerics Real Finset
def wG (r : ℝ) : ℝ := ∑ j ∈ range p_nk, p_kb j * exp (-|p_ka j| * r ^ 2)
def wk (r : ℝ) : ℝ := r + wG r
theorem ker_w : Ker wk p_F := ker_lin.add (Ker.sum (fun _ => (ker_exp (abs_nonneg _)).mul _) _)
theorem low_le {r R x : ℝ} (h0 : 0 ≤ r) (hx : 0 < x) (h1 : r ≤ x) (h2 : R = 0 ∨ x ≤ R) : p_low r R ≤ wG x := by
  have m : Minorant r 2 wG p_cell := Minorant.sum fun j _ => minorant_gaussian _ (abs_nonneg _)
  exact Minorant.le (g := fun i => if i = 0 then r else R) (m := 1) m (fun i hi => by obtain rfl : i = 0 := (by omega); exact le_rfl) one_pos h0 hx h1 h2
theorem tail_le {x : ℝ} (h : 200 ≤ x) : p_tail ≤ wG x := by
  refine sum_le_sum fun j _ => ?_
  --> j : ℕ;  x✝ : j ∈ range p_nk
  --> ⊢ (if p_ka j = 0 then p_kb j else -(|p_kb j| * rexp (-(|p_ka j| * 200 ^ 2)))) ≤ p_kb j * rexp (-|p_ka j| * x ^ 2)
  split_ifs with c
  --> c : p_ka j = 0  ⊢ p_kb j ≤ p_kb j * rexp (-|p_ka j| * x ^ 2)
  · simp [c]
  --> c : ¬p_ka j = 0  ⊢ -(|p_kb j| * rexp (-(|p_ka j| * 200 ^ 2))) ≤ p_kb j * rexp (-|p_ka j| * x ^ 2)
  refine neg_le_of_abs_le ?_
  --> ⊢ |p_kb j * rexp (-|p_ka j| * x ^ 2)| ≤ |p_kb j| * rexp (-(|p_ka j| * 200 ^ 2))
  rw [abs_mul, abs_exp, neg_mul]; /-> ⊢ |p_kb j| * rexp (-(|p_ka j| * x ^ 2)) ≤ |p_kb j| * rexp (-(|p_ka j| * 200 ^ 2)) -/ gcongr
def vs (r : ℝ) : ℝ := 1 / r - p_c * exp (-(2 * p_b) * r ^ 2)
theorem w_good (h : Pair.Facts) {x : ℝ} (hx : 0 < x) : 0 < wk x ∧ 1 ≤ vs x * wk x := by
  obtain ⟨⟨hc, hb, h1, h2⟩, h3, -⟩ := h
  --> hc : 0 < p_c;  hb : 0 < p_b;  h1 : p_c ≤ 200 * p_b;  h2 : p_c / p_b ≤ p_tail
  --> h3 : ∀ i < 300000, p_e i * p_r (i + 1) < 1 ∧ p_e i * p_r (i + 1) ^ 2 ≤ p_low (p_r i) (p_r (i + 1)) * (1 - p_e i * p_r (i + 1))
  obtain ⟨e, he, ee⟩ : ∃ e, 0 < e ∧ e = p_c * exp (-(2 * p_b) * x ^ 2) := ⟨_, by positivity, rfl⟩
  suffices 0 ≤ wG x ∧ e * x ^ 2 ≤ wG x * (1 - e * x) by
    --> this : 0 ≤ wG x ∧ e * x ^ 2 ≤ wG x * (1 - e * x)
    rw [vs, wk, ← ee]; refine ⟨by linarith [this.1], ?_⟩; field_simp; /-> ⊢ x ≤ (1 - x * e) * (x + wG x) -/ linarith [this.2]
  rcases le_total x 200 with c | c
  --> c : x ≤ 200
  · obtain ⟨i, hi, l, u⟩ := exists_mesh_cell p_r (m := 300000) (x := x) (by norm_num) ⟨by simpa [p_r] using hx.le, by simpa [p_r] using c⟩
    --> i : ℕ;  hi : i < 300000;  l : p_r i ≤ x;  u : x ≤ p_r (i + 1)
    have r0 : 0 ≤ p_r i := by unfold p_r; /-> ⊢ 0 ≤ 200 * (↑i / 300000) ^ 2 -/ positivity
    have L := low_le r0 hx l (.inr u)
    --> L : p_low (p_r i) (p_r (i + 1)) ≤ wG x
    obtain ⟨a, b⟩ := h3 i hi
    --> a : p_e i * p_r (i + 1) < 1
    --> b : p_e i * p_r (i + 1) ^ 2 ≤ p_low (p_r i) (p_r (i + 1)) * (1 - p_e i * p_r (i + 1))
    have e1 : e ≤ p_e i := by rw [ee, p_e]; simp only [neg_mul]; /-> ⊢ p_c * rexp (-(2 * p_b * x ^ 2)) ≤ p_c * rexp (-(2 * p_b * p_r i ^ 2)) -/ gcongr
    have e0 := he.le.trans e1
    --> e0 : 0 ≤ p_e i
    have e2 : e * x ≤ p_e i * p_r (i + 1) := by gcongr
    have e3 : e * x ^ 2 ≤ p_e i * p_r (i + 1) ^ 2 := by gcongr
    have l0 := (nonneg_of_mul_nonneg_left (le_trans (by positivity) b) (sub_pos.2 a)).trans L
    --> l0 : 0 ≤ wG x
    exact ⟨l0, e3.trans (b.trans (mul_le_mul L (by linarith) (by linarith) l0))⟩
  --> c : 200 ≤ x
  · have L := h2.trans (tail_le c)
    --> L : p_c / p_b ≤ wG x
    have l0 : 0 ≤ wG x := le_trans (by positivity) L
    have e1 : e * (2 * p_b * x ^ 2) ≤ p_c := by
      rw [ee, neg_mul, exp_neg, mul_assoc]
      --> ⊢ p_c * ((rexp (2 * p_b * x ^ 2))⁻¹ * (2 * p_b * x ^ 2)) ≤ p_c
      exact mul_le_of_le_one_right hc.le (inv_mul_le_one_of_le₀ (by linarith [add_one_le_exp (2 * p_b * x ^ 2)]) (exp_pos _).le)
    have e2 : 2 * (e * x ^ 2) ≤ p_c / p_b := by rw [le_div_iff₀ hb]; /-> ⊢ 2 * (e * x ^ 2) * p_b ≤ p_c -/ linarith
    have e3 := (div_le_iff₀ hb).2 h1
    --> e3 : p_c / p_b ≤ 200
    have e4 : e * x ≤ 1 / 2 := by nlinarith [mul_pos he hx]
    exact ⟨l0, by nlinarith⟩
abbrev O2 := TS (Config 2)
def tp : O →ₗ[ℝ] O →ₗ[ℝ] O2 := LinearMap.mk₂ ℝ (fun f g => ⟨fun x => ev f (x 0) * ev g (x 1), show Trial _ by fun_prop⟩)
  (fun _ _ _ => ev_ext fun _ => add_mul ..) (fun _ _ _ => ev_ext fun _ => mul_assoc ..)
  (fun _ _ _ => ev_ext fun _ => mul_add ..) (fun _ _ _ => ev_ext fun _ => mul_left_comm ..)
theorem ev_tp (f g) : ev (tp f g) = fun x => ev f (x 0) * ev g (x 1) := rfl
theorem wk_w : Weight fun x : Config 2 => wk ‖x 0 - x 1‖ := by unfold wk wG; /-> ⊢ Weight fun x => ‖x 0 - x 1‖ + ∑ j ∈ range p_nk, p_kb j * rexp (-|p_ka j| * ‖x 0 - x 1‖ ^ 2) -/ fun_prop (disch := positivity)
theorem vs_w (hb : 0 < p_b) {n} (i j : Fin n) : Weight fun x : Config n => vs ‖x i - x j‖ := by unfold vs; /-> ⊢ Weight fun x => 1 / ‖x i - x j‖ - p_c * rexp (-(2 * p_b) * ‖x i - x j‖ ^ 2) -/ fun_prop (disch := positivity)
def Wf : BF O2 := pf _ wk_w
theorem Wf_comm (f g) : Wf f g = Wf g f := pf_comm ..
theorem Wf_tp (a b c d) : Wf (tp a b) (tp c d) = Jf ker_w (ml a c) (ml b d) := by
  rw [Jf_ap, integral_integral (ker_w.int ..)]
  --> ⊢ (Wf ((tp a) b)) ((tp c) d) = ∫ (z : Space × Space), ev ((ml a) c) z.1 * ev ((ml b) d) z.2 * wk ‖z.1 - z.2‖ ∂volume.prod volume
  refine Eq.trans ?_ ((volume_preserving_finTwoArrow Space).integral_comp' _)
  --> ⊢ (Wf ((tp a) b)) ((tp c) d) = ∫ (x : Fin 2 → Space), ev ((ml a) c) (MeasurableEquiv.finTwoArrow x).1 * ev ((ml b) d) (MeasurableEquiv.finTwoArrow x).2 * wk ‖(MeasurableEquiv.finTwoArrow x).1 - (MeasurableEquiv.finTwoArrow x).2‖
  rw [Wf, pf_ap]; congr 1; ext x; simp [ev_tp, ev_ml]; /-> x : Config 2  ⊢ wk ‖x 0 - x 1‖ * (ev a (x 0) * ev b (x 1) * (ev c (x 0) * ev d (x 1))) = ev a (x 0) * ev c (x 0) * (ev b (x 1) * ev d (x 1)) * wk ‖x 0 - x 1‖ -/ ring
theorem baz (h : Pair.Facts) (g u : O2) : 2 * Sf g u ≤ Wf g g + ∫ x, vs ‖x 0 - x 1‖ * ev u x ^ 2 := by
  simp only [sq]
  --> ⊢ 2 * (Sf g) u ≤ (Wf g) g + ∫ (x : Config 2), vs ‖x 0 - x 1‖ * (ev u x * ev u x)
  rw [Sf_ap, Wf, pf_ap, ← integral_const_mul, ← integral_add (pf_int wk_w ..) (pf_int (vs_w h.1.2.1 ..) ..)]
  --> ⊢ ∫ (a : Config 2), 2 * (ev g a * ev u a) ≤ ∫ (a : Config 2), wk ‖a 0 - a 1‖ * (ev g a * ev g a) + vs ‖a 0 - a 1‖ * (ev u a * ev u a)
  refine integral_mono_ae (by fun_prop) ((pf_int wk_w ..).add (pf_int (vs_w h.1.2.1 ..) ..)) ?_
  --> ⊢ (fun a => 2 * (ev g a * ev u a)) ≤ᵐ[volume] fun a => …
  filter_upwards [ae_distinct] with x hx
  --> x : Config 2;  hx : ∀ (i j : Fin 2), i ≠ j → x i ≠ x j
  --> ⊢ 2 * (ev g x * ev u x) ≤ wk ‖x 0 - x 1‖ * (ev g x * ev g x) + vs ‖x 0 - x 1‖ * (ev u x * ev u x)
  obtain ⟨a, b⟩ := w_good h (norm_sub_pos_iff.2 (hx 0 1 (by decide)))
  --> a : 0 < wk ‖x 0 - x 1‖;  b : 1 ≤ vs ‖x 0 - x 1‖ * wk ‖x 0 - x 1‖
  refine le_of_mul_le_mul_left ?_ a
  --> ⊢ wk ‖x 0 - x 1‖ * (2 * (ev g x * ev u x)) ≤ wk ‖x 0 - x 1‖ * (wk ‖x 0 - x 1‖ * (ev g x * ev g x) + vs ‖x 0 - x 1‖ * (ev u x * ev u x))
  linear_combination sq_nonneg (wk ‖x 0 - x 1‖ * ev g x - ev u x) + ev u x ^ 2 * b
def orb : ℕ → O := cmb p_n p_C p_J (cmb p_fn p_fc p_fi pr)
def ee (a : ℕ × ℕ) : O2 := tp (orb a.1) (orb a.2)
def PP : Finset (ℕ × ℕ) := range p_M ×ˢ range p_M
theorem w_eq (a b) : Wf (ee a) (ee b) = p_w a.1 a.2 b.1 b.2 := by
  have h : IsEri (Jf ker_w) pr p_E0 := fun k => (Jf_pr ..).symm
  have h : IsEri (Jf ker_w) orb p_E2 := (h.step (Jf_comm _) p_fn p_fc p_fi).step (Jf_comm _) p_n p_C p_J
  rw [p_w, h.ix (Jf_comm _), dn_ix, dn_ix]; /-> ⊢ (Wf (ee a)) (ee b) = ((Jf ker_w) ((ml (orb a.1)) (orb b.1))) ((ml (orb a.2)) (orb b.2)) -/ exact Wf_tp ..
def gg (I : ℕ) : O2 := ∑ n ∈ range (p_gn I), p_gp I n • tp (pr (p_go I + n)) (pr (p_go I + n))
def RR (I : ℕ) : O2 := gg I - ∑ a ∈ PP, p_Pi I a.1 a.2 • ee a
theorem g0_eq (I a b) : Wf (gg I) (tp (pr a) (pr b)) = p_g0 I a b := by simp only [gg, lsum, Wf_tp, Jf_pr]; /-> ⊢ ∑ x ∈ range (p_gn I), p_gp I x * (b_S (p_go I + x) a * b_S (p_go I + x) b * p_F (b_s (p_go I + x) a + b_s (p_go I + x) b) (b_dd (p_go I + x) a (p_go I + x) b)) = p_g0 I a b -/ rfl
theorem g1_eq (I a) : Wf (gg I) (ee a) = p_g1 I a.1 a.2 := by
  change (tp.compr₂ (Wf (gg I))) _ _ = _
  --> ⊢ ((tp.compr₂ (Wf (gg I))) (orb a.1)) (orb a.2) = p_g1 I a.1 a.2
  simp only [orb, cmb, bsum]; simp only [LinearMap.compr₂_apply, g0_eq]; /-> ⊢ ∑ x ∈ range (p_n a.1), p_C a.1 x * ∑ x_1 ∈ range (p_n a.2), p_C a.2 x_1 * ∑ x_2 ∈ range (p_fn (p_J a.1 x)), p_fc (p_J a.1 x) x_2 * ∑ x_3 ∈ range (p_fn (p_J a.2 x_1)), p_fc (p_J a.2 x_1) x_3 * p_g0 I (p_fi (p_J a.1 x) x_2) (p_fi (p_J a.2 x_1) x_3) = p_g1 I a.1 a.2 -/ rfl
theorem u_eq (I a) : Wf (RR I) (ee a) = p_u I a.1 a.2 := by
  rw [RR, map_sub, LinearMap.sub_apply, lsum]; simp only [g1_eq, w_eq, PP, sum_product]; /-> ⊢ p_g1 I a.1 a.2 - ∑ x ∈ range p_M, ∑ x_1 ∈ range p_M, p_Pi I x x_1 * p_w x x_1 a.1 a.2 = p_u I a.1 a.2 -/ rfl
theorem ww_eq (I J) : Wf (RR I) (RR J) = p_ww I J := by
  rw [RR.eq_1 J, map_sub, rsum]; simp only [u_eq]
  --> ⊢ (Wf (RR I)) (gg J) - ∑ x ∈ PP, p_Pi J x.1 x.2 * p_u I x.1 x.2 = p_ww I J
  rw [RR, map_sub, LinearMap.sub_apply, lsum]; simp only [Wf_comm (ee _), g1_eq]
  --> ⊢ (Wf (gg I)) (gg J) - ∑ x ∈ PP, p_Pi I x.1 x.2 * p_g1 J x.1 x.2 - … = p_ww I J
  rw [gg.eq_1 J, rsum]; simp only [g0_eq, PP, sum_product]; /-> ⊢ ∑ x ∈ range (p_gn J), p_gp J x * p_g0 I (p_go J + x) (p_go J + x) - ∑ x ∈ range p_M, ∑ x_1 ∈ range p_M, p_Pi I x x_1 * p_g1 J x x_1 - ∑ x ∈ range p_M, ∑ x_1 ∈ range p_M, p_Pi J x x_1 * p_u I x x_1 = p_ww I J -/ rfl
def qd {ι} (s : Finset ι) (A : ι → ι → ℝ) (x : ι → ℝ) : ℝ := ∑ a ∈ s, ∑ b ∈ s, x a * A a b * x b
theorem pair_dual (h : Pair.Facts) (u : O2) (c : ℕ × ℕ → ℝ) :
    2 * ∑ a ∈ PP, c a * Sf (ee a) u - qd PP (fun a b => p_W a.1 a.2 b.1 b.2) c ≤
    (∫ x, vs ‖x 0 - x 1‖ * ev u x ^ 2) + ∑ I ∈ range 3, Sf (RR I) u ^ 2 / p_kap I := by
  let g (a : ℕ × ℕ) := ee a + ∑ I ∈ range 3, p_k I a.1 a.2 • RR I
  let d (I) := ∑ a ∈ PP, c a * p_k I a.1 a.2
  have b := baz h (∑ a ∈ PP, c a • g a) u
  --> b : 2 * (Sf (∑ a ∈ PP, c a • g a)) u ≤ (Wf (∑ a ∈ PP, c a • g a)) (∑ a ∈ PP, c a • g a) + ∫ (x : Config 2), vs ‖x 0 - x 1‖ * ev u x ^ 2
  have e1 : qd PP (fun a b => p_W a.1 a.2 b.1 b.2) c = Wf (∑ a ∈ PP, c a • g a) (∑ a ∈ PP, c a • g a) + ∑ I ∈ range 3, p_kap I * d I ^ 2 := by
    simp only [bsum, qd, sq, d, sum_mul_sum, sum_range_succ, sum_range_zero, zero_add]
    --> ⊢ ∑ x ∈ PP, ∑ x_1 ∈ PP, c x * p_W x.1 x.2 x_1.1 x_1.2 * c x_1 = ∑ i ∈ PP, c i * ∑ j ∈ PP, c j * (Wf (g i)) (g j) + (p_kap 0 * ∑ i ∈ PP, ∑ j ∈ PP, c i * p_k 0 i.1 i.2 * (c j * p_k 0 j.1 j.2) + p_kap 1 * ∑ i ∈ PP, ∑ j ∈ PP, c i * p_k 1 i.1 i.2 * (c j * p_k 1 j.1 j.2) + p_kap 2 * ∑ i ∈ PP, ∑ j ∈ PP, c i * p_k 2 i.1 i.2 * (c j * p_k 2 j.1 j.2))
    simp only [mul_sum, ← sum_add_distrib]
    --> ⊢ … = ∑ x ∈ PP, ∑ x_1 ∈ PP, (c x * (c x_1 * (Wf (g x)) (g x_1)) + (p_kap 0 * (c x * p_k 0 x.1 x.2 * (c x_1 * p_k 0 x_1.1 x_1.2)) + p_kap 1 * (c x * p_k 1 x.1 x.2 * (c x_1 * p_k 1 x_1.1 x_1.2)) + p_kap 2 * (c x * p_k 2 x.1 x.2 * (c x_1 * p_k 2 x_1.1 x_1.2))))
    refine sum_congr rfl fun a _ => sum_congr rfl fun b _ => ?_
    --> a : ℕ × ℕ;  x✝¹ : a ∈ PP;  b : ℕ × ℕ;  x✝ : b ∈ PP
    --> ⊢ c a * p_W a.1 a.2 b.1 b.2 * c b = c a * (c b * (Wf (g a)) (g b)) + (p_kap 0 * (c a * p_k 0 a.1 a.2 * (c b * p_k 0 b.1 b.2)) + p_kap 1 * (c a * p_k 1 a.1 a.2 * (c b * p_k 1 b.1 b.2)) + p_kap 2 * (c a * p_k 2 a.1 a.2 * (c b * p_k 2 b.1 b.2)))
    simp only [g, p_W, p_Z, sum_range_succ, sum_range_zero, zero_add, map_add, map_smul, LinearMap.add_apply, LinearMap.smul_apply, smul_eq_mul, Wf_comm (ee _) (RR _), u_eq, ww_eq, w_eq]; ring
  have e2 : Sf (∑ a ∈ PP, c a • g a) u = ∑ a ∈ PP, c a * Sf (ee a) u + ∑ I ∈ range 3, d I * Sf (RR I) u := by
    rw [lsum]
    --> ⊢ ∑ i ∈ PP, c i * (Sf (g i)) u = ∑ a ∈ PP, c a * (Sf (ee a)) u + ∑ I ∈ range 3, d I * (Sf (RR I)) u
    simp only [g, d, map_add, LinearMap.add_apply, lsum, mul_add, sum_add_distrib, mul_sum, sum_mul, mul_assoc]
    --> ⊢ ∑ x ∈ PP, c x * (Sf (ee x)) u + ∑ x ∈ PP, ∑ i ∈ range 3, c x * (p_k i x.1 x.2 * (Sf (RR i)) u) = ∑ x ∈ PP, c x * (Sf (ee x)) u + ∑ x ∈ range 3, ∑ x_1 ∈ PP, c x_1 * (p_k x x_1.1 x_1.2 * (Sf (RR x)) u)
    rw [sum_comm]
  have e3 : 0 ≤ ∑ I ∈ range 3, (p_kap I * d I ^ 2 + 2 * (d I * Sf (RR I) u) + Sf (RR I) u ^ 2 / p_kap I) := sum_nonneg fun I hI => by
    --> I : ℕ;  hI : I ∈ range 3
    --> ⊢ 0 ≤ p_kap I * d I ^ 2 + 2 * (d I * (Sf (RR I)) u) + (Sf (RR I)) u ^ 2 / p_kap I
    have := h.2.2.2.2.1 I (mem_range.1 hI)
    --> this : 0 < p_kap I
    field_simp; /-> ⊢ 0 * p_kap I ≤ p_kap I * d I * (p_kap I * d I + 2 * (Sf (RR I)) u) + (Sf (RR I)) u ^ 2 -/ nlinarith [sq_nonneg (p_kap I * d I + Sf (RR I) u)]
  simp only [sum_add_distrib, ← mul_sum] at e3
  --> e3 : 0 ≤ ∑ x ∈ range 3, p_kap x * d x ^ 2 + 2 * ∑ i ∈ range 3, d i * (Sf (RR i)) u + ∑ x ∈ range 3, (Sf (RR x)) u ^ 2 / p_kap x
  linarith
def pj (I k : ℕ) : O := ∑ p ∈ range p_M, p_pi I k p • orb p
def hh (I k : ℕ) : O := fn (p_gi I k) - pj I k
def jj (I k : ℕ) : O := fn (p_gi I k) + pj I k
theorem tp_sq (s t : Finset ℕ) (c : ℕ → ℝ) (H : ℕ → ℕ → ℝ) (f : ℕ → O) :
    ∑ k ∈ s, c k • tp (∑ a ∈ t, H k a • f a) (∑ a ∈ t, H k a • f a) =
    ∑ a ∈ t, ∑ b ∈ t, (∑ k ∈ s, c k * (H k a * H k b)) • tp (f a) (f b) := by
  simp only [sum_smul]; rw [sum_comm_cycle]
  --> ⊢ … = ∑ z ∈ s, ∑ x ∈ t, ∑ y ∈ t, (c z * (H z x * H z y)) • (tp (f x)) (f y)
  refine sum_congr rfl fun k _ => ev_ext fun x => ?_
  --> k : ℕ;  x✝ : k ∈ s;  x : Config 2
  --> ⊢ ev (c k • …) x = ev (∑ x ∈ t, ∑ y ∈ t, (c k * (H k x * H k y)) • (tp (f x)) (f y)) x
  simp only [ev_smul, ev_tp, ev_sum, sum_mul_sum]; simp only [mul_sum]
  --> ⊢ ∑ x_1 ∈ t, ∑ i ∈ t, c k * (H k x_1 * ev (f x_1) (x 0) * (H k i * ev (f i) (x 1))) = ∑ i ∈ t, ∑ i_1 ∈ t, c k * (H k i * H k i_1) * (ev (f i) (x 0) * ev (f i_1) (x 1))
  exact sum_congr rfl fun _ _ => sum_congr rfl fun _ _ => by ring
theorem RR_eq (h : Pair.Facts) {I} (hI : I < 3) : RR I = ∑ k ∈ range (p_gn I), (p_gc I k / 2) • (tp (hh I k) (jj I k) + tp (jj I k) (hh I k)) := by
  have a (k) (hk : k ∈ range (p_gn I)) : fn (p_gi I k) = ∑ a ∈ range (p_gn I), p_H I k a • pr (p_go I + a) := by
    simp only [p_H, sum_smul]; rw [sum_comm]
    --> ⊢ fn (p_gi I k) = ∑ y ∈ range (b_fn (p_gi I k)), ∑ x ∈ range (p_gn I), (if b_fi (p_gi I k) y - p_go I = x then b_fc (p_gi I k) y else 0) • pr (p_go I + x)
    refine sum_congr rfl fun g hg => ?_
    --> g : ℕ;  hg : g ∈ range (b_fn (p_gi I k))
    --> ⊢ b_fc (p_gi I k) g • pr (b_fi (p_gi I k) g) = ∑ x ∈ range (p_gn I), (if b_fi (p_gi I k) g - p_go I = x then b_fc (p_gi I k) g else 0) • pr (p_go I + x)
    obtain ⟨x, y⟩ := h.2.2.1 I hI k (mem_range.1 hk) g (mem_range.1 hg)
    --> x : p_go I ≤ b_fi (p_gi I k) g;  y : b_fi (p_gi I k) g - p_go I < p_gn I
    simp [ite_smul, x, y]
  have b : ∑ k ∈ range (p_gn I), p_gc I k • tp (fn (p_gi I k)) (fn (p_gi I k)) = gg I := by
    rw [sum_congr rfl fun k hk => by rw [a k hk], tp_sq]
    --> ⊢ ∑ a ∈ range (p_gn I), ∑ b ∈ range (p_gn I), (∑ k ∈ range (p_gn I), p_gc I k * (p_H I k a * p_H I k b)) • (tp (pr (p_go I + a))) (pr (p_go I + b)) = gg I
    refine sum_congr rfl fun x hx => ?_
    --> x : ℕ;  hx : x ∈ range (p_gn I)
    --> ⊢ ∑ b ∈ range (p_gn I), (∑ k ∈ range (p_gn I), p_gc I k * (p_H I k x * p_H I k b)) • (tp (pr (p_go I + x))) (pr (p_go I + b)) = p_gp I x • (tp (pr (p_go I + x))) (pr (p_go I + x))
    rw [sum_congr rfl fun y hy => by rw [h.2.2.2.1 I hI x (mem_range.1 hx) y (mem_range.1 hy)]]
    --> ⊢ ∑ y ∈ range (p_gn I), (if x = y then p_gp I x else 0) • (tp (pr (p_go I + x))) (pr (p_go I + y)) = …
    simp only [ite_smul, zero_smul, sum_ite_eq, hx, if_true]
  have c : ∑ k ∈ range (p_gn I), p_gc I k • tp (pj I k) (pj I k) = ∑ a ∈ PP, p_Pi I a.1 a.2 • ee a := by
    rw [PP, sum_product]; /-> ⊢ … = ∑ x ∈ range p_M, ∑ y ∈ range p_M, p_Pi I (x, y).1 (x, y).2 • ee (x, y) -/ exact tp_sq ..
  rw [RR, ← b, ← c, ← sum_sub_distrib]
  --> ⊢ ∑ x ∈ range (p_gn I), (p_gc I x • (tp (fn (p_gi I x))) (fn (p_gi I x)) - p_gc I x • (tp (pj I x)) (pj I x)) = …
  refine sum_congr rfl fun k _ => ev_ext fun x => ?_
  --> k : ℕ;  x✝ : k ∈ range (p_gn I);  x : Config 2
  --> ⊢ ev (p_gc I k • (tp (fn (p_gi I k))) (fn (p_gi I k)) - p_gc I k • (tp (pj I k)) (pj I k)) x = ev ((p_gc I k / 2) • …) x
  simp only [hh, jj, ev_sub, ev_add, ev_smul, ev_tp]; /-> ⊢ p_gc I k * (ev (fn (p_gi I k)) (x 0) * ev (fn (p_gi I k)) (x 1)) - p_gc I k * (ev (pj I k) (x 0) * ev (pj I k) (x 1)) = p_gc I k / 2 * ((ev (fn (p_gi I k)) (x 0) - ev (pj I k) (x 0)) * (ev (fn (p_gi I k)) (x 1) + ev (pj I k) (x 1)) + (ev (fn (p_gi I k)) (x 0) + ev (pj I k) (x 0)) * (ev (fn (p_gi I k)) (x 1) - ev (pj I k) (x 1))) -/ ring
end W
end
end

-- Module Crude
section
noncomputable section
namespace W
open QM Numerics Real Finset

theorem green0 {u : Space → ℝ} (hu : Test u) : ∫ y, lap u y / ‖y‖ = -(4 * π) * u 0 := …  -- left out, as it's proved elsewhere

theorem green1 {u : Space → ℝ} (hu : Test u) (x) : ∫ y, lap u y / ‖x - y‖ = -(4 * π) * u x := by
  have t : Test fun y => u (y + x) := ⟨hu.smooth.comp (by fun_prop), hu.compact.comp_homeomorph (Homeomorph.addRight x)⟩
  have p (v) (f : Space → ℝ) : pd v (fun y => f (y + x)) = fun y => pd v f (y + x) := by
    ext y; simp [pd, fderiv_comp_add_right]
  rw [← integral_add_right_eq_self _ x]
  simpa [lap, p] using green0 t

theorem hminus (f g : O) : 2 * Sf g f ≤ Tf f f + Jf ker_inv g g / (2 * π) := by
  have key (u) (hu : Test u) : 2 * ∫ x, ev g x * u x ≤ form₁ (fun _ => 0) u u + Jf ker_inv g g / (2 * π) := by
    have := coulomb_tangent_le (trial_ev g).rapid (g := fun x => -(1 / 2) * lap u x) (by fun_prop)
    --> this : (2 * ∫ (x : Space) (y : Space), ev g x * (-(1 / 2) * lap u y) / ‖x - y‖) - ∫ (x : Space) (y : Space), -(1 / 2) * lap u x * (-(1 / 2) * lap u y) / ‖x - y‖ ≤ ∫ (x : Space) (y : Space), ev g x * ev g y / ‖x - y‖
    have e (c : ℝ) (x) : ∫ y, c * (-(1 / 2) * lap u y) / ‖x - y‖ = 2 * π * (c * u x) := by
      simp only [mul_div_assoc, integral_const_mul, green1 hu]; /-> ⊢ c * (-(1 / 2) * (-(4 * π) * u x)) = 2 * π * (c * u x) -/ ring
    simp only [e, integral_const_mul] at this
    --> this : 2 * (2 * π * ∫ (a : Space), ev g a * u a) - 2 * π * ∫ (a : Space), -(1 / 2) * lap u a * u a ≤ …
    rw [green₁ (h := fun x => -(1 / 2) * lap u x) [] (by fun_prop) hu.trial hu.trial (by fun_prop)
      (fun x _ => (hu.smooth.of_le (by decide)).contDiffAt) (by intros; ring), ← sub_le_iff_le_add', le_div_iff₀ (by positivity)]
    --> ⊢ ((2 * ∫ (x : Space), ev g x * u x) - ∫ (x : Space), -(1 / 2) * lap u x * u x) * (2 * π) ≤ ((Jf ker_inv) g) g
    simp only [Jf_ap, mul_one_div]; /-> ⊢ … ≤ ∫ (x : Space) (y : Space), ev g x * ev g y / ‖x - y‖ -/ linarith
  --> key : ∀ (u : Space → ℝ), Test u → 2 * ∫ (x : Space), ev g x * u x ≤ form₁ (fun x => 0) u u + ((Jf ker_inv) g) g / (2 * π)
  obtain ⟨F, hF⟩ := (trial_ev f).exists_approximates
  --> F : ℕ → Space → ℝ;  hF : Approximates F (ev f)
  rw [Sf_ap]
  --> ⊢ 2 * ∫ (x : Space), ev g x * ev f x ≤ (Tf f) f + ((Jf ker_inv) g) g / (2 * π)
  exact le_of_tendsto_of_tendsto' ((hF.value.integral_mul (by fun_prop)).const_mul 2)
    ((hF.tendsto_form₁ hF (by fun_prop)).add_const _) fun n => key _ (hF.test n)

theorem pade {y : ℝ} (h : 0 ≤ y) : 2 - y ≤ (2 + y) * exp (-y) := by
  rcases le_or_gt 2 y with c | c
  --> c : 2 ≤ y
  · exact (sub_nonpos.2 c).trans (by positivity)
  --> c : y < 2
  have := (le_div_iff₀ (sub_pos.2 c)).1 (exp_le_two_add_div_two_sub h c)
  --> this : rexp y * (2 - y) ≤ 2 + y
  rw [exp_neg, le_mul_inv_iff₀ (exp_pos _)]; /-> ⊢ (2 - y) * rexp y ≤ 2 + y -/ linarith

theorem crude {Z b s t c0 c1 : ℝ} (n : ℕ) (C : Space) (hZ : 0 < Z) (hb : 0 < b) (hs : 0 ≤ s) (ht : 0 ≤ t)
    (h1 : b ≤ 2 * s * t + s ^ 2) (h2 : Z * (s + t) ≤ c0) (h3 : Z * s + (Z / (n + 1)) ^ 2 / 2 + 3 * b ≤ c0 + c1) :
    FewBelow Trial (form₁ fun x => -Z * (1 / ‖x - C‖) + c0 + c1 * exp (-(2 * b) * ‖x - C‖ ^ 2)) 0 (hydrogenShells n).card := by
  have hv : Weight fun x => -Z * (1 / ‖x - C‖) + c0 + c1 * exp (-(2 * b) * ‖x - C‖ ^ 2) := by
    fun_prop (disch := positivity)
  have tg := trial_gs hb C
  --> tg : Trial (gs b C)
  have sm : ContDiff ℝ (⊤ : ℕ∞) (gs b C) := (contDiff_const.mul ((contDiff_id.sub contDiff_const).norm_sq ℝ)).exp
  refine fewBelow_trial hv ((isL2Form_form₁ hv).test.fewBelow (hydrogenShells n)
    (fun q x => hydrogenState Z q (x - C) * gs b C x) (fun q hq => ?_) le_rfl fun f hf h0 => ?_)
  --> q : ℕ × ℤ × ℕ;  hq : q ∈ hydrogenShells n
  --> ⊢ MemLp (fun x => hydrogenState Z q (x - C) * gs b C x) 2 volume
  · have := trial_hydrogenState hZ hq
    --> this : Trial (hydrogenState Z q)
    exact Decays₂.memLp (by fun_prop)
  --> f : Space → ℝ;  hf : Test f
  --> h0 : ∀ a ∈ hydrogenShells n, ∫ (x : Space), hydrogenState Z a (x - C) * gs b C x * f x = 0
  --> ⊢ 0 * ∫ (x : Space), f x ^ 2 ≤ form₁ (fun x => -Z * (1 / ‖x - C‖) + c0 + c1 * rexp (-(2 * b) * ‖x - C‖ ^ 2)) f f
  have tf : Test fun x => gs b C x * f x := ⟨sm.mul hf.smooth, hf.compact.mul_left⟩
  have H := hydrogen_shells hZ C n tf
  --> H : (bohrLevel Z n * ∫ (x : Space), (gs b C x * f x) ^ 2) - ∑ q ∈ hydrogenShells n, (bohrLevel Z n - bohrLevel Z (q.2.2 + q.1)) * (∫ (x : Space), hydrogenState Z q (x - C) * (gs b C x * f x)) ^ 2 ≤ form₁ (fun x => -Z / ‖x - C‖) (fun x => gs b C x * f x) fun x => gs b C x * f x
  rw [sum_eq_zero fun q hq => by simp only [← mul_assoc, h0 q hq]; simp] at H
  --> H : (bohrLevel Z n * ∫ (x : Space), (gs b C x * f x) ^ 2) - 0 ≤ form₁ (fun x => -Z / ‖x - C‖) (fun x => gs b C x * f x) fun x => gs b C x * f x
  have eg : gs b C = gto b C 0 := by ext x; /-> x : Space  ⊢ gs b C x = gto b C 0 x -/ simp [gs, gto]
  have L (x) : lap (gs b C) x = (4 * b ^ 2 * ‖x - C‖ ^ 2 - 6 * b) * gs b C x := by
    rw [eg, lap_gto]; simp only [gto, Fin.sum_univ_three, Fin.prod_univ_three]; simp [nsq]; ring
  have t2 (k) : Trial (pd (unit k) (pd (unit k) (gs b C))) := by
    rw [eg, pd_gto]
    --> ⊢ Trial (pd (unit k) fun x => ↑(0 k) * gto b C (Function.update 0 k (0 k - 1)) x - 2 * b * gto b C (Function.update 0 k (0 k + 1)) x)
    simp only [Pi.zero_apply, Nat.cast_zero, zero_mul, zero_sub, ← neg_mul, Sphere.norm_sq]
    --> ⊢ Trial (pd (unit k) fun x => -2 * b * gto b C (Function.update 0 k (0 + 1)) x)
    rw [show ∀ (c : ℝ) (g : Space → ℝ), pd (unit k) (fun x => c * g x) = fun x => c * pd (unit k) g x from fun c g => funext fun _ => pd_const_mul c]
    --> ⊢ Trial fun x => -2 * b * pd (unit k) (gto b C (Function.update 0 k (0 + 1))) x
    fun_prop (disch := positivity)
  have le1 (x) : gs b C x ^ 2 = exp (-(2 * b) * ‖x - C‖ ^ 2) := by rw [gs, ← exp_nat_mul]; congr 1; push_cast; /-> ⊢ 2 * (-b * ‖x - C‖ ^ 2) = -(2 * b) * ‖x - C‖ ^ 2 -/ ring
  have le2 (x) : gs b C x ^ 2 ≤ 1 := by rw [le1, exp_le_one_iff]; /-> ⊢ -(2 * b) * ‖x - C‖ ^ 2 ≤ 0 -/ nlinarith [sq_nonneg ‖x - C‖]
  have K (k) : ∫ x, gs b C x ^ 2 * pd (unit k) f x ^ 2 ≤ ∫ x, pd (unit k) f x ^ 2 :=
    integral_mono (by fun_prop) (by fun_prop) fun x => mul_le_of_le_one_left (sq_nonneg _) (le2 x)
  rw [form₁_eq (by fun_prop) tf.trial tf.trial] at H
  --> H : … ≤ ∑ k, (∫ (x : Space), pd (unit k) (fun x => gs b C x * f x) x * pd (unit k) (fun x => gs b C x * f x) x) / 2 + ∫ (x : Space), -Z / ‖x - C‖ * (gs b C x * f x * (gs b C x * f x))
  rw [form₁_eq hv hf.trial hf.trial]
  --> ⊢ 0 * ∫ (x : Space), f x ^ 2 ≤ ∑ k, (∫ (x : Space), pd (unit k) f x * pd (unit k) f x) / 2 + ∫ (x : Space), (-Z * (1 / ‖x - C‖) + c0 + c1 * rexp (-(2 * b) * ‖x - C‖ ^ 2)) * (f x * f x)
  simp only [← sq, integral_pd_mul_sq sm hf, Fin.sum_univ_three] at H ⊢
  --> ⊢ 0 * ∫ (x : Space), f x ^ 2 ≤ (∫ (x : Space), pd (unit 0) f x ^ 2) / 2 + (∫ (x : Space), pd (unit 1) f x ^ 2) / 2 + (∫ (x : Space), pd (unit 2) f x ^ 2) / 2 + ∫ (x : Space), … * f x ^ 2
  have P : ∫ x, (-Z / ‖x - C‖ * (gs b C x * f x) ^ 2 - bohrLevel Z n * (gs b C x * f x) ^ 2 -
      (∑ k, gs b C x * pd (unit k) (pd (unit k) (gs b C)) x * f x ^ 2) / 2) ≤
      ∫ x, (-Z * (1 / ‖x - C‖) + c0 + c1 * exp (-(2 * b) * ‖x - C‖ ^ 2)) * f x ^ 2 := by
    refine integral_mono_ae (by fun_prop) (by fun_prop (disch := positivity)) ?_
    --> ⊢ (fun x => …) ≤ᵐ[volume] fun x => …
    filter_upwards [volume.ae_ne C] with x hx
    --> x : Space;  hx : x ≠ C
    --> ⊢ -Z / ‖x - C‖ * (gs b C x * f x) ^ 2 - bohrLevel Z n * (gs b C x * f x) ^ 2 - (∑ k, gs b C x * pd (unit k) (pd (unit k) (gs b C)) x * f x ^ 2) / 2 ≤ (-Z * (1 / ‖x - C‖) + c0 + c1 * rexp (-(2 * b) * ‖x - C‖ ^ 2)) * f x ^ 2
    rw [← sum_mul, ← mul_sum, ← lap, L, ← le1, bohrLevel]
    --> ⊢ -Z / ‖x - C‖ * (gs b C x * f x) ^ 2 - -(Z / (↑n + 1)) ^ 2 / 2 * (gs b C x * f x) ^ 2 - gs b C x * ((4 * b ^ 2 * ‖x - C‖ ^ 2 - 6 * b) * gs b C x) * f x ^ 2 / 2 ≤ (-Z * (1 / ‖x - C‖) + c0 + c1 * gs b C x ^ 2) * f x ^ 2
    have hr := norm_sub_pos_iff.2 hx
    --> hr : 0 < ‖x - C‖
    have a := pade (y := 2 * b * ‖x - C‖ ^ 2) (by positivity)
    --> a : 2 - 2 * b * ‖x - C‖ ^ 2 ≤ (2 + 2 * b * ‖x - C‖ ^ 2) * rexp (-(2 * b * ‖x - C‖ ^ 2))
    rw [← neg_mul, ← le1] at a
    --> a : 2 - 2 * b * ‖x - C‖ ^ 2 ≤ (2 + 2 * b * ‖x - C‖ ^ 2) * gs b C x ^ 2
    have c := sub_nonneg.2 (le2 x)
    --> c : 0 ≤ 1 - gs b C x ^ 2
    generalize ‖x - C‖ = r at *
    --> r : ℝ;  hr : 0 < r;  a : 2 - 2 * b * r ^ 2 ≤ (2 + 2 * b * r ^ 2) * gs b C x ^ 2
    --> ⊢ -Z / r * (gs b C x * f x) ^ 2 - … - gs b C x * ((4 * b ^ 2 * r ^ 2 - 6 * b) * gs b C x) * f x ^ 2 / 2 ≤ (-Z * (1 / r) + c0 + c1 * gs b C x ^ 2) * f x ^ 2
    generalize gs b C x = g at *
    --> g : ℝ;  c : 0 ≤ 1 - g ^ 2;  a : 2 - 2 * b * r ^ 2 ≤ (2 + 2 * b * r ^ 2) * g ^ 2
    --> ⊢ -Z / r * (g * f x) ^ 2 - -(Z / (↑n + 1)) ^ 2 / 2 * (g * f x) ^ 2 - g * ((4 * b ^ 2 * r ^ 2 - 6 * b) * g) * f x ^ 2 / 2 ≤ (-Z * (1 / r) + c0 + c1 * g ^ 2) * f x ^ 2
    have m : (1 - g ^ 2) / r ≤ s + t * (1 - g ^ 2) := by
      rw [div_le_iff₀ hr]
      --> ⊢ 1 - g ^ 2 ≤ (s + t * (1 - g ^ 2)) * r
      apply le_of_sq_le_sq _ (by positivity)
      --> ⊢ (1 - g ^ 2) ^ 2 ≤ ((s + t * (1 - g ^ 2)) * r) ^ 2
      linear_combination sq_nonneg ((s - (s + t) * (1 - g ^ 2)) * r) + (1 - g ^ 2) / 2 * a + (1 - g ^ 2) * (1 + g ^ 2) * r ^ 2 * h1
    have := sq_nonneg (b * r * g)
    --> this : 0 ≤ (b * r * g) ^ 2
    linear_combination f x ^ 2 * (Z * m + (1 - g ^ 2) * h2 + g ^ 2 * h3 + 2 * this)
  rw [integral_sub (by fun_prop) (by fun_prop), integral_sub (by fun_prop) (by fun_prop), integral_div,
    integral_finsetSum _ (fun k _ => by fun_prop), integral_const_mul, Fin.sum_univ_three] at P
  --> P : ((∫ (a : Space), -Z / ‖a - C‖ * (gs b C a * f a) ^ 2) - bohrLevel Z n * ∫ (a : Space), (gs b C a * f a) ^ 2) - (((∫ (a : Space), gs b C a * pd (unit 0) (pd (unit 0) (gs b C)) a * f a ^ 2) + ∫ (a : Space), gs b C a * pd (unit 1) (pd (unit 1) (gs b C)) a * f a ^ 2) + ∫ (a : Space), gs b C a * pd (unit 2) (pd (unit 2) (gs b C)) a * f a ^ 2) / 2 ≤ …
  linarith [K 0, K 1, K 2]
end W
end
end

-- Module One
def One.Facts : Prop :=
  (((0 : ℝ) < Numerics.«o_dT») ∧ ((Numerics.«o_K») = ((4 : ℕ) * (∑ «l» ∈ Finset.range (Numerics.«o_sh»), ((((2 : ℕ) * «l») + (1 : ℕ)) * ((Numerics.«o_sh») - «l»)))))) ∧
  (∀ «A» : ℕ, «A» < (4 : ℕ) → (((0 : ℝ) < (Numerics.«o_th» «A»)) ∧ (((0 : ℝ) < (Numerics.«o_de» «A»)) ∧ … (the rest restates the numerics in Lean)
section
noncomputable section
namespace W
open QM Numerics Real Finset
def k0 (A : ℕ) (r : ℝ) : ℝ := o_c0 A + (b_Z A + b_Z A ^ 2 / o_de A) * (1 / r) + -(o_c1 A + 2 * b_Z A * o_c1 A / o_de A) * exp (-(2 * p_b) * r ^ 2)
  + o_c1 A ^ 2 / o_de A * (r * exp (-(4 * p_b) * r ^ 2))
def k1 (A : ℕ) (r : ℝ) : ℝ := (2 + 2 * b_Z A / o_de A) + -(2 * o_c1 A / o_de A) * (r * exp (-(2 * p_b) * r ^ 2))
def k2 (A : ℕ) (r : ℝ) : ℝ := 1 / o_de A * r
def kv (Z c d r : ℝ) : ℝ := -Z * (1 / r) + c + d * exp (-(2 * p_b) * r ^ 2)
theorem ker_c (c : ℝ) : Ker (fun _ => c) fun _ _ => c := by simpa using ker_one.mul c
theorem ker2 (A) : Ker (k2 A) (o_F2 A) := ker_lin.mul _
section
variable (hb : 0 < p_b)
include hb
theorem ker0 (A) : Ker (k0 A) (o_F0 A) :=
  (((ker_c _).add (ker_inv.mul _)).add ((ker_exp (by positivity)).mul _)).add ((ker_lin.tilt (by positivity)).mul _)
theorem ker1 (A) : Ker (k1 A) (o_F1 A) := (ker_c _).add ((ker_lin.tilt (by positivity)).mul _)
theorem kerv (Z c d) : Ker (kv Z c d) fun s x => -Z * b_inv s x + c + d * b_exp (2 * p_b) s x :=
  ((ker_inv.mul _).add (ker_c _)).add ((ker_exp (by positivity)).mul _)
def MM (A m : ℕ) : BF O := if A = 4 then (if m = 0 then (1 / o_dT) • Tf else if m = 1 then (2 / o_dT) • Sf else (1 / (2 * π * o_dT)) • Jf ker_inv)
  else if m = 0 then o_th A • Tf + Vf (ker0 hb A) A else if m = 1 then Vf (ker1 hb A) A else Vf (ker2 A) A
theorem MM_comm (A m f g) : MM hb A m f g = MM hb A m g f := by
  unfold MM; /-> ⊢ ((if A = 4 then if m = 0 then (1 / o_dT) • Tf else if m = 1 then (2 / o_dT) • Sf else (1 / (2 * π * o_dT)) • Jf ker_inv else if m = 0 then o_th A • Tf + Vf ⋯ A else if m = 1 then Vf ⋯ A else Vf ⋯ A) f) g = ((if A = 4 then if m = 0 then (1 / o_dT) • Tf else if m = 1 then (2 / o_dT) • Sf else (1 / (2 * π * o_dT)) • Jf ker_inv else if m = 0 then o_th A • Tf + Vf ⋯ A else if m = 1 then Vf ⋯ A else Vf ⋯ A) g) f -/ split_ifs <;> simp only [LinearMap.smul_apply, LinearMap.add_apply, Tf_comm f, Sf_comm f, Jf_comm _ f, Vf_comm _ _ f]
theorem MM_pr (A m i j) : o_pp A m i j = MM hb A m (pr i) (pr j) := by
  have : Jf ker_inv (pr i) (pr j) = _ := ker_inv.two (ex_pos i) (ex_pos j) _ _
  --> this : ((Jf ker_inv) (pr i)) (pr j) = b_norm (b_ex i) * b_norm (b_ex j) * b_inv (1 / b_ex i + 1 / b_ex j) (‖vec (b_x i) - vec (b_x j)‖ ^ 2)
  rw [vec_d] at this
  --> this : ((Jf ker_inv) (pr i)) (pr j) = b_norm (b_ex i) * b_norm (b_ex j) * b_inv (1 / b_ex i + 1 / b_ex j) (∑ k ∈ range 3, (b_x i k - b_x j k) ^ 2)
  unfold MM o_pp; split_ifs <;> simp only [LinearMap.smul_apply, LinearMap.add_apply, Tf_pr, Sf_pr, Vf_pr, this, smul_eq_mul, b_d]
theorem MM_fn (A m i j) : o_M A m i j = MM hb A m (fn i) (fn j) := by
  simp only [o_M, o_M0, MM_pr hb, fn, bsum, ix_spec (fun i j => MM hb A m (pr i) (pr j)) fun _ _ => MM_comm ..]
def GG (A : ℕ) (w s w' s' : O) : ℝ := MM hb A 0 w w' + MM hb A 1 w s' + MM hb A 2 s s'
def VA (A : ℕ) : BF O := Vf (kerv hb (b_Z A) (o_c0 A) (o_c1 A)) A
theorem centre {A} (hA : A < 4) (ht : 0 < o_th A) (hd : 0 < o_de A) (u w s : O)
    (h : 0 ≤ form₁ (fun x => kv (o_Z A) (o_c0 A / o_th A) (o_c1 A / o_th A) ‖x - Rn A‖) (ev (u - w)) (ev (u - w))) :
    2 * o_th A * Tf w u + 2 * Sf s u + 2 * o_c0 A * Sf w u - GG hb A w s w s ≤ o_th A * Tf u u + VA hb A u u := by
  rw [form_split ((kerv hb ..).w _)] at h
  --> h : 0 ≤ (Tf (u - w)) (u - w) + ((pf … ⋯) (u - w)) (u - w)
  have P : 0 ≤ VA hb A u u + Vf (ker0 hb A) A w w + Vf (ker1 hb A) A w s + Vf (ker2 A) A s s - 2 * Sf (s + o_c0 A • w) u -
      o_th A * pf _ ((kerv hb (o_Z A) (o_c0 A / o_th A) (o_c1 A / o_th A)).w (Rn A)) (u - w) (u - w) := by
    have a0 := (ker0 hb A).w (Rn A); have a1 := (ker1 hb A).w (Rn A); have a2 := (ker2 A).w (Rn A)
    --> a0 : Weight fun x => k0 A ‖x - Rn A‖;  a1 : Weight fun x => k1 A ‖x - Rn A‖
    --> a2 : Weight fun x => k2 A ‖x - Rn A‖
    have a3 := fun a b c => (kerv hb a b c).w (Rn A)
    --> a3 : ∀ (a b c : ℝ), Weight fun x => kv a b c ‖x - Rn A‖
    have i0 := (pf_int (a3 (b_Z A) (o_c0 A) (o_c1 A)) u u)
    --> i0 : Integrable (fun x => kv (b_Z A) (o_c0 A) (o_c1 A) ‖x - Rn A‖ * (ev u x * ev u x)) volume
    have i1 := i0.fun_add (pf_int a0 w w)
    --> i1 : Integrable (fun i => kv (b_Z A) (o_c0 A) (o_c1 A) ‖i - Rn A‖ * (ev u i * ev u i) + k0 A ‖i - Rn A‖ * (ev w i * ev w i)) volume
    have i2 := i1.fun_add (pf_int a1 w s)
    --> i2 : Integrable (fun i => kv (b_Z A) (o_c0 A) (o_c1 A) ‖i - Rn A‖ * (ev u i * ev u i) + k0 A ‖i - Rn A‖ * (ev w i * ev w i) + k1 A ‖i - Rn A‖ * (ev w i * ev s i)) volume
    have i3 := i2.fun_add (pf_int a2 s s)
    --> i3 : Integrable (fun i => kv (b_Z A) (o_c0 A) (o_c1 A) ‖i - Rn A‖ * (ev u i * ev u i) + k0 A ‖i - Rn A‖ * (ev w i * ev w i) + k1 A ‖i - Rn A‖ * (ev w i * ev s i) + k2 A ‖i - Rn A‖ * (ev s i * ev s i)) volume
    have j := (pf_int (Weight.const 1) (s + o_c0 A • w) u).const_mul 2
    --> j : Integrable (fun x => 2 * (1 * (ev (s + o_c0 A • w) x * ev u x))) volume
    simp only [VA, Vf_ap, Sf, pf_ap, ← integral_const_mul]
    rw [← integral_add i0 (pf_int a0 ..), ← integral_add i1 (pf_int a1 ..), ← integral_add i2 (pf_int a2 ..), ← integral_sub i3 j,
      ← integral_sub (by exact i3.sub j) ((pf_int (a3 ..) ..).const_mul _)]
    --> ⊢ 0 ≤ ∫ (a : Space), kv (b_Z A) (o_c0 A) (o_c1 A) ‖a - Rn A‖ * (ev u a * ev u a) + k0 A ‖a - Rn A‖ * (ev w a * ev w a) + k1 A ‖a - Rn A‖ * (ev w a * ev s a) + k2 A ‖a - Rn A‖ * (ev s a * ev s a) - 2 * (1 * (ev (s + o_c0 A • w) a * ev u a)) - o_th A * (kv (o_Z A) (o_c0 A / o_th A) (o_c1 A / o_th A) ‖a - Rn A‖ * (ev (u - w) a * ev (u - w) a))
    refine integral_nonneg_of_ae ?_
    --> ⊢ 0 ≤ᵐ[volume] fun a => …
    filter_upwards [volume.ae_ne (Rn A)] with x hx
    --> x : Space;  hx : x ≠ Rn A
    --> ⊢ 0 x ≤ kv (b_Z A) (o_c0 A) (o_c1 A) ‖x - Rn A‖ * (ev u x * ev u x) + k0 A ‖x - Rn A‖ * (ev w x * ev w x) + k1 A ‖x - Rn A‖ * (ev w x * ev s x) + k2 A ‖x - Rn A‖ * (ev s x * ev s x) - 2 * (1 * (ev (s + o_c0 A • w) x * ev u x)) - o_th A * (kv (o_Z A) (o_c0 A / o_th A) (o_c1 A / o_th A) ‖x - Rn A‖ * (ev (u - w) x * ev (u - w) x))
    have hr := norm_sub_pos_iff.2 hx
    --> hr : 0 < ‖x - Rn A‖
    simp only [Pi.zero_apply, ev_sub, ev_add, ev_smul, kv, k0, k1, k2, o_Z]
    generalize ‖x - Rn A‖ = r at hr
    --> r : ℝ;  hr : 0 < r  ⊢ (long)
    rw [show exp (-(4 * p_b) * r ^ 2) = exp (-(2 * p_b) * r ^ 2) ^ 2 by rw [← exp_nat_mul]; congr 1; push_cast; /-> ⊢ -(4 * p_b) * r ^ 2 = 2 * (-(2 * p_b) * r ^ 2) -/ ring]
    generalize exp _ = e
    --> e : ℝ  ⊢ (long)
    refine le_of_le_of_eq (b := (o_de A * (ev u x - ev w x) + (-b_Z A + o_c1 A * e * r) * ev w x - r * ev s x) ^ 2 / (r * o_de A)) (by positivity) ?_
    field_simp; ring
  --> P : 0 ≤ ((VA hb A) u) u + ((Vf ⋯ A) w) w + ((Vf ⋯ A) w) s + ((Vf ⋯ A) s) s - 2 * (Sf (s + o_c0 A • w)) u - o_th A * ((pf (fun x => kv (o_Z A) (o_c0 A / o_th A) (o_c1 A / o_th A) ‖x - Rn A‖) ⋯) (u - w)) (u - w)
  rw [show Tf (u - w) (u - w) = Tf u u - 2 * Tf w u + Tf w w by simp only [map_sub, LinearMap.sub_apply, Tf_comm u w]; ring] at h
  --> h : 0 ≤ (Tf u) u - 2 * (Tf w) u + (Tf w) w + …
  simp only [map_add, map_smul, LinearMap.add_apply, LinearMap.smul_apply, smul_eq_mul] at P
  --> P : 0 ≤ … - 2 * ((Sf s) u + o_c0 A * (Sf w) u) - …
  simp [GG, MM, hA.ne]
  --> ⊢ … ≤ o_th A * (Tf u) u + ((VA hb A) u) u + (o_th A * (Tf w) w + ((Vf ⋯ A) w) w + ((Vf ⋯ A) w) s + ((Vf ⋯ A) s) s)
  linear_combination P + o_th A * h
theorem centreT (h : 0 < o_dT) (u a b : O) : -GG hb 4 a b a b ≤ o_dT * Tf u u + 2 * Tf a u + 2 * Sf b u := by
  have := hminus (o_dT • u + a) (-b)
  --> this : 2 * (Sf (-b)) (o_dT • u + a) ≤ (Tf (o_dT • u + a)) (o_dT • u + a) + ((Jf ker_inv) (-b)) (-b) / (2 * π)
  simp only [map_add, map_smul, map_neg, LinearMap.neg_apply, LinearMap.add_apply, LinearMap.smul_apply, smul_eq_mul, Tf_comm u a, Sf_comm b a] at this
  --> this : 2 * (o_dT * -(Sf b) u + -(Sf a) b) ≤ o_dT * (o_dT * (Tf u) u + (Tf a) u) + (o_dT * (Tf a) u + (Tf a) a) + - -((Jf ker_inv) b) b / (2 * π)
  simp [GG, MM]
  --> ⊢ -(2 / o_dT * (Sf a) b) ≤ o_dT⁻¹ * (π⁻¹ * 2⁻¹) * ((Jf ⋯) b) b + (o_dT * (Tf u) u + 2 * (Tf a) u + 2 * (Sf b) u) + o_dT⁻¹ * (Tf a) a
  refine le_of_mul_le_mul_left ?_ h
  --> ⊢ o_dT * -(2 / o_dT * (Sf a) b) ≤ o_dT * (… + o_dT⁻¹ * (Tf a) a)
  linear_combination (norm := (apply le_of_eq; field_simp; ring)) this
end
def dic (c : ℕ → ℝ) : O := ∑ i ∈ range o_N, c i • fn i
def XX (A m z : ℕ) : O := dic (o_X A m z)
def lam (z : ℕ) : O := dic (o_lam z)
theorem XX_eq (h : One.Facts) {A m z} (hA : A < 5) (hm : m < 2) (hz : z < o_n) :
    XX A m z = ∑ t ∈ range (o_len A z), o_X A m z (o_lo A z + t) • fn (o_lo A z + t) := by
  obtain ⟨a, b⟩ := h.2.2.1 A hA z hz
  --> a : o_lo A z + o_len A z ≤ o_N
  --> b : ∀ m < 2, ∀ i < o_N, o_lo A z ≤ i ∧ i < o_lo A z + o_len A z ∨ o_X A m z i = 0
  rw [XX, dic, ← sum_subset (s₁ := Ico (o_lo A z) (o_lo A z + o_len A z)), sum_Ico_eq_sum_range, Nat.add_sub_cancel_left]
  --> ⊢ Ico (o_lo A z) (o_lo A z + o_len A z) ⊆ range o_N
  · intro i; simp; /-> i : ℕ  ⊢ o_lo A z ≤ i → i < o_lo A z + o_len A z → i < o_N -/ omega
  --> ⊢ ∀ x ∈ range o_N, x ∉ Ico (o_lo A z) (o_lo A z + o_len A z) → o_X A m z x • fn x = 0
  · intro i hi n; /-> i : ℕ;  hi : i ∈ range o_N;  n : i ∉ Ico (o_lo A z) (o_lo A z + o_len A z)  ⊢ o_X A m z i • fn i = 0 -/ rw [(b m hm i (mem_range.1 hi)).resolve_left (by rwa [mem_Ico] at n), zero_smul]
theorem G_eq (hb) (h : One.Facts) {y z} (hy : y < o_n) (hz : z < o_n) :
    o_G y z = ∑ A ∈ range 5, GG hb A (XX A 0 y) (XX A 1 y) (XX A 0 z) (XX A 1 z) := by
  refine sum_congr rfl fun A hA => ?_
  --> A : ℕ;  hA : A ∈ range 5
  --> ⊢ ∑ m ∈ range 2, ∑ t ∈ range (o_len A y), o_X A m y (o_lo A y + t) * o_P A m z (o_lo A y + t) = …
  rw [mem_range] at hA
  --> hA : A < 5
  simp only [GG, XX_eq h hA two_pos, XX_eq h hA one_lt_two, hy, hz, bsum]
  simp [sum_range_succ, o_P, o_MX, MM_fn hb, mul_add, sum_add_distrib]
def Xs (A m : ℕ) : (ℕ → ℝ) →ₗ[ℝ] O := ∑ z ∈ range o_n, (LinearMap.proj z).smulRight (XX A m z)
theorem Xs_ap (A m x) : Xs A m x = ∑ z ∈ range o_n, x z • XX A m z := by simp [Xs]
def v1 (x : Space) : ℝ := ∑ A ∈ range 4, kv (b_Z A) (o_c0 A) (o_c1 A) ‖x - Rn A‖
theorem v1_w (hb : 0 < p_b) : Weight v1 := by unfold v1 kv; /-> ⊢ Weight fun x => ∑ A ∈ range 4, (-b_Z A * (1 / ‖x - Rn A‖) + o_c0 A + o_c1 A * rexp (-(2 * p_b) * ‖x - Rn A‖ ^ 2)) -/ fun_prop (disch := positivity)
theorem v1_eq (hb) (u : O) : form₁ v1 (ev u) (ev u) = Tf u u + ∑ A ∈ range 4, VA hb A u u := by
  rw [form_split (v1_w hb), pf_ap]; simp only [v1, sum_mul]
  --> ⊢ (Tf u) u + ∫ (x : Space), ∑ i ∈ range 4, kv (b_Z i) (o_c0 i) (o_c1 i) ‖x - Rn i‖ * (ev u x * ev u x) = …
  rw [integral_finsetSum _ fun A _ => pf_int ((kerv hb ..).w _) ..]; /-> ⊢ (Tf u) u + ∑ i ∈ range 4, ∫ (a : Space), kv (b_Z i) (o_c0 i) (o_c1 i) ‖a - Rn i‖ * (ev u a * ev u a) = … -/ rfl
theorem one_key (hb : 0 < p_b) (h : One.Facts) (u : O) (x : ℕ → ℝ)
    (H : ∀ A < 4, 0 ≤ form₁ (fun x => kv (o_Z A) (o_c0 A / o_th A) (o_c1 A / o_th A) ‖x - Rn A‖) (ev (u - Xs A 0 x)) (ev (u - Xs A 0 x))) :
    ∑ z ∈ range o_n, (2 * (x z * Sf (lam z) u) - o_sg z * x z ^ 2) ≤ form₁ v1 (ev u) (ev u) := by
  have c (A) (hA : A < 4) := centre hb hA (h.2.1 A hA).1 (h.2.1 A hA).2.1 u _ (Xs A 1 x) (H A hA)
  --> c : ∀ A < 4, 2 * o_th A * (Tf ((Xs A 0) x)) u + 2 * (Sf ((Xs A 1) x)) u + 2 * o_c0 A * (Sf ((Xs A 0) x)) u - GG hb A ((Xs A 0) x) ((Xs A 1) x) ((Xs A 0) x) ((Xs A 1) x) ≤ o_th A * (Tf u) u + ((VA hb A) u) u
  have t := centreT hb h.1.1 u (Xs 4 0 x) (Xs 4 1 x)
  --> t : -GG hb 4 ((Xs 4 0) x) ((Xs 4 1) x) ((Xs 4 0) x) ((Xs 4 1) x) ≤ o_dT * (Tf u) u + 2 * (Tf ((Xs 4 0) x)) u + 2 * (Sf ((Xs 4 1) x)) u
  have p := quad_le h.2.2.2.1 x
  --> p : quad o_n o_G x ≤ quad o_n (fun i j => if i = j then o_sg i else 0) x
  rw [quad_diagonal] at p
  --> p : quad o_n o_G x ≤ ∑ i ∈ range o_n, o_sg i * x i ^ 2
  have g : quad o_n o_G x = ∑ A ∈ range 5, GG hb A (Xs A 0 x) (Xs A 1 x) (Xs A 0 x) (Xs A 1 x) := by
    simp only [GG, Xs_ap, bsum]; simp only [mul_sum, ← sum_add_distrib]
    --> ⊢ quad o_n o_G x = ∑ x_1 ∈ range 5, ∑ x_2 ∈ range o_n, ∑ x_3 ∈ range o_n, (x x_2 * (x x_3 * ((MM hb x_1 0) (XX x_1 0 x_2)) (XX x_1 0 x_3)) + x x_2 * (x x_3 * ((MM hb x_1 1) (XX x_1 0 x_2)) (XX x_1 1 x_3)) + x x_2 * (x x_3 * ((MM hb x_1 2) (XX x_1 1 x_2)) (XX x_1 1 x_3)))
    rw [← sum_comm_cycle]
    --> ⊢ quad o_n o_G x = ∑ x_1 ∈ range o_n, ∑ y ∈ range o_n, ∑ z ∈ range 5, (x x_1 * (x y * ((MM hb z 0) (XX z 0 x_1)) (XX z 0 y)) + x x_1 * (x y * ((MM hb z 1) (XX z 0 x_1)) (XX z 1 y)) + x x_1 * (x y * ((MM hb z 2) (XX z 1 x_1)) (XX z 1 y)))
    refine sum_congr rfl fun y hy => sum_congr rfl fun z hz => ?_
    --> y : ℕ;  hy : y ∈ range o_n;  z : ℕ;  hz : z ∈ range o_n
    --> ⊢ x y * o_G y z * x z = ∑ z_1 ∈ range 5, (x y * (x z * ((MM hb z_1 0) (XX z_1 0 y)) (XX z_1 0 z)) + x y * (x z * ((MM hb z_1 1) (XX z_1 0 y)) (XX z_1 1 z)) + x y * (x z * ((MM hb z_1 2) (XX z_1 1 y)) (XX z_1 1 z)))
    rw [G_eq hb h (mem_range.1 hy) (mem_range.1 hz), mul_sum, sum_mul]
    --> ⊢ ∑ i ∈ range 5, x y * GG hb i (XX i 0 y) (XX i 1 y) (XX i 0 z) (XX i 1 z) * x z = …
    exact sum_congr rfl fun _ _ => by unfold GG; /-> x✝ : x✝¹ ∈ range 5  ⊢ x y * (((MM hb x✝¹ 0) (XX x✝¹ 0 y)) (XX x✝¹ 0 z) + ((MM hb x✝¹ 1) (XX x✝¹ 0 y)) (XX x✝¹ 1 z) + ((MM hb x✝¹ 2) (XX x✝¹ 1 y)) (XX x✝¹ 1 z)) * x z = x y * (x z * ((MM hb x✝¹ 0) (XX x✝¹ 0 y)) (XX x✝¹ 0 z)) + x y * (x z * ((MM hb x✝¹ 1) (XX x✝¹ 0 y)) (XX x✝¹ 1 z)) + x y * (x z * ((MM hb x✝¹ 2) (XX x✝¹ 1 y)) (XX x✝¹ 1 z)) -/ ring
  have a : Tf (Xs 4 0 x) u = ∑ A ∈ range 4, o_th A * Tf (Xs A 0 x) u := by
    simp only [Xs_ap, XX, dic, lsum, sum_range_succ, sum_range_zero, zero_add, mul_sum, ← sum_add_distrib]
    --> ⊢ ∑ x_1 ∈ range o_n, ∑ i ∈ range o_N, x x_1 * (o_X 4 0 x_1 i * (Tf (fn i)) u) = ∑ x_1 ∈ range o_n, ∑ x_2 ∈ range o_N, (o_th 0 * (x x_1 * (o_X 0 0 x_1 x_2 * (Tf (fn x_2)) u)) + o_th 1 * (x x_1 * (o_X 1 0 x_1 x_2 * (Tf (fn x_2)) u)) + o_th 2 * (x x_1 * (o_X 2 0 x_1 x_2 * (Tf (fn x_2)) u)) + o_th 3 * (x x_1 * (o_X 3 0 x_1 x_2 * (Tf (fn x_2)) u)))
    refine sum_congr rfl fun y _ => sum_congr rfl fun z _ => ?_
    --> y : ℕ;  x✝¹ : y ∈ range o_n;  z : ℕ;  x✝ : z ∈ range o_N
    --> ⊢ x y * (o_X 4 0 y z * (Tf (fn z)) u) = o_th 0 * (x y * (o_X 0 0 y z * (Tf (fn z)) u)) + o_th 1 * (x y * (o_X 1 0 y z * (Tf (fn z)) u)) + o_th 2 * (x y * (o_X 2 0 y z * (Tf (fn z)) u)) + o_th 3 * (x y * (o_X 3 0 y z * (Tf (fn z)) u))
    simp [o_X, sum_range_succ]; /-> ⊢ x y * ((o_th 0 * o_Y 0 0 y z + o_th 1 * o_Y 1 0 y z + o_th 2 * o_Y 2 0 y z + o_th 3 * o_Y 3 0 y z) * (Tf (fn z)) u) = o_th 0 * (x y * (o_Y 0 0 y z * (Tf (fn z)) u)) + o_th 1 * (x y * (o_Y 1 0 y z * (Tf (fn z)) u)) + o_th 2 * (x y * (o_Y 2 0 y z * (Tf (fn z)) u)) + o_th 3 * (x y * (o_Y 3 0 y z * (Tf (fn z)) u)) -/ ring
  have b : Sf (Xs 4 1 x) u + ∑ z ∈ range o_n, x z * Sf (lam z) u = ∑ A ∈ range 4, (Sf (Xs A 1 x) u + o_c0 A * Sf (Xs A 0 x) u) := by
    simp only [Xs_ap, XX, lam, dic, lsum, sum_range_succ, sum_range_zero, zero_add, mul_sum, ← sum_add_distrib]
    refine sum_congr rfl fun y _ => sum_congr rfl fun z _ => ?_
    --> y : ℕ;  x✝¹ : y ∈ range o_n;  z : ℕ;  x✝ : z ∈ range o_N  ⊢ (long)
    simp [o_X, sum_range_succ]; ring
  rw [v1_eq hb, sum_sub_distrib, ← mul_sum]
  --> ⊢ 2 * ∑ i ∈ range o_n, x i * (Sf (lam i)) u - ∑ x_1 ∈ range o_n, o_sg x_1 * x x_1 ^ 2 ≤ (Tf u) u + ∑ A ∈ range 4, ((VA hb A) u) u
  simp only [o_dT, sum_range_succ, sum_range_zero] at a b g t ⊢
  --> a : (Tf ((Xs 4 0) x)) u = 0 + o_th 0 * (Tf ((Xs 0 0) x)) u + o_th 1 * (Tf ((Xs 1 0) x)) u + o_th 2 * (Tf ((Xs 2 0) x)) u + o_th 3 * (Tf ((Xs 3 0) x)) u
  --> b : … = 0 + ((Sf ((Xs 0 1) x)) u + o_c0 0 * (Sf ((Xs 0 0) x)) u) + ((Sf ((Xs 1 1) x)) u + o_c0 1 * (Sf ((Xs 1 0) x)) u) + ((Sf ((Xs 2 1) x)) u + o_c0 2 * (Sf ((Xs 2 0) x)) u) + ((Sf ((Xs 3 1) x)) u + o_c0 3 * (Sf ((Xs 3 0) x)) u)
  --> g : quad o_n o_G x = 0 + GG hb 0 ((Xs 0 0) x) ((Xs 0 1) x) ((Xs 0 0) x) ((Xs 0 1) x) + GG hb 1 ((Xs 1 0) x) ((Xs 1 1) x) ((Xs 1 0) x) ((Xs 1 1) x) + GG hb 2 ((Xs 2 0) x) ((Xs 2 1) x) ((Xs 2 0) x) ((Xs 2 1) x) + GG hb 3 ((Xs 3 0) x) ((Xs 3 1) x) ((Xs 3 0) x) ((Xs 3 1) x) + GG hb 4 ((Xs 4 0) x) ((Xs 4 1) x) ((Xs 4 0) x) ((Xs 4 1) x)
  --> t : … ≤ (1 - (0 + o_th 0 + o_th 1 + o_th 2 + o_th 3)) * (Tf u) u + 2 * (Tf ((Xs 4 0) x)) u + 2 * (Sf ((Xs 4 1) x)) u
  --> ⊢ … ≤ (Tf u) u + (0 + ((VA hb 0) u) u + ((VA hb 1) u) u + ((VA hb 2) u) u + ((VA hb 3) u) u)
  linarith [c 0 (by omega), c 1 (by omega), c 2 (by omega), c 3 (by omega)]
theorem one_lam (hb : 0 < p_b) (h : One.Facts) (u : O) :
    ∑ z ∈ range o_ny, o_sg z * Sf (lam z) u ^ 2 ≤ form₁ v1 (ev u) (ev u) := by
  have cr (A : Fin 4) : FewBelow Trial (form₁ fun x => kv (o_Z A) (o_c0 A / o_th A) (o_c1 A / o_th A) ‖x - Rn A‖) 0 (hydrogenShells o_sh).card := by
    obtain ⟨-, -, a, b, c, d, e, f⟩ := h.2.1 A A.2
    --> a : 0 < o_Z ↑A;  b : 0 ≤ o_s ↑A;  c : 0 ≤ o_t ↑A;  d : p_b ≤ 2 * o_s ↑A * o_t ↑A + o_s ↑A ^ 2
    --> e : o_Z ↑A * (o_s ↑A + o_t ↑A) ≤ o_c0 ↑A / o_th ↑A
    --> f : o_Z ↑A * o_s ↑A + (o_Z ↑A / (↑o_sh + 1)) ^ 2 / 2 + 3 * p_b ≤ o_c0 ↑A / o_th ↑A + o_c1 ↑A / o_th ↑A
    exact crude _ _ a hb b c d e f
  choose l hl using cr
  --> l : Fin 4 → (Space → ℝ) →ₗ[ℝ] Fin #(hydrogenShells o_sh) → ℝ
  --> hl : ∀ (A : Fin 4) (f : Space → ℝ), Trial f → (l A) f = 0 → 0 ≤ (fun f => form₁ (fun x => kv (o_Z ↑A) (o_c0 ↑A / o_th ↑A) (o_c1 ↑A / o_th ↑A) ‖x - Rn ↑A‖) f f - 0 * ∫ (x : Space), f x ^ 2) f
  let L (A) := l A ∘ₗ (TS Space).subtype
  let em : (Fin o_K → ℝ) →ₗ[ℝ] ℕ → ℝ := LinearMap.pi fun z => if c : o_np ≤ z ∧ z - o_np < o_K then LinearMap.proj ⟨_, c.2⟩ else 0
  let F := LinearMap.pi fun A : Fin 4 => L A ∘ₗ Xs A 0 ∘ₗ em
  let x0 (u : O) (z) := o_sg z * Sf (lam z) u
  have l0 (k) (h : ¬k < o_ny) : lam k = 0 := by simp [lam, dic, o_lam, h]
  have key (u t) (e : F t = fun A => L A (u - Xs A 0 (x0 u))) :
      ∑ z ∈ range o_ny, o_sg z * Sf (lam z) u ^ 2 + ∑ k, t k ^ 2 ≤ form₁ v1 (ev u) (ev u) := by
    refine le_of_eq_of_le ?_ (one_key hb h u (x0 u + em t) fun A hA => ?_)
    --> ⊢ … = ∑ z ∈ range o_n, (2 * ((x0 u + em t) z * (Sf (lam z)) u) - o_sg z * (x0 u + em t) z ^ 2)
    · rw [sum_subset (range_mono h.2.2.2.2.2.2.1) fun z _ n => by rw [l0 z (by simpa using n)]; /-> z : ℕ;  x✝ : z ∈ range o_n;  n : z ∉ range o_ny  ⊢ o_sg z * (Sf 0) u ^ 2 = 0 -/ simp,
        o_n, sum_range_add, sum_range_add, sum_range (n := o_K), sum_range (n := o_K), add_assoc, ← sum_add_distrib]
      --> ⊢ ∑ x ∈ range o_np, o_sg x * (Sf (lam x)) u ^ 2 + ∑ x, (o_sg (o_np + ↑x) * (Sf (lam (o_np + ↑x))) u ^ 2 + t x ^ 2) = ∑ x ∈ range o_np, (2 * ((x0 u + em t) x * (Sf (lam x)) u) - o_sg x * (x0 u + em t) x ^ 2) + ∑ i, (2 * ((x0 u + em t) (o_np + ↑i) * (Sf (lam (o_np + ↑i))) u) - o_sg (o_np + ↑i) * (x0 u + em t) (o_np + ↑i) ^ 2)
      refine congrArg₂ (fun a b : ℝ => a + b) (sum_congr rfl fun z hz => ?_) (sum_congr rfl fun k _ => ?_)
      --> z : ℕ;  hz : z ∈ range o_np
      --> ⊢ o_sg z * (Sf (lam z)) u ^ 2 = 2 * ((x0 u + em t) z * (Sf (lam z)) u) - o_sg z * (x0 u + em t) z ^ 2
      · have : em t z = 0 := by simp [em, not_le.2 (mem_range.1 hz)]
        simp only [Pi.add_apply, this, x0, o_sg]; /-> ⊢ (if z < o_np then 1 else -1) * (Sf (lam z)) u ^ 2 = 2 * (((if z < o_np then 1 else -1) * (Sf (lam z)) u + 0) * (Sf (lam z)) u) - (if z < o_np then 1 else -1) * ((if z < o_np then 1 else -1) * (Sf (lam z)) u + 0) ^ 2 -/ split_ifs <;> ring
      --> k : Fin o_K;  x✝ : k ∈ univ
      --> ⊢ o_sg (o_np + ↑k) * (Sf (lam (o_np + ↑k))) u ^ 2 + t k ^ 2 = 2 * ((x0 u + em t) (o_np + ↑k) * (Sf (lam (o_np + ↑k))) u) - o_sg (o_np + ↑k) * (x0 u + em t) (o_np + ↑k) ^ 2
      · simp [x0, o_sg, em]; /-> ⊢ -(Sf (lam (o_np + ↑k))) u ^ 2 + t k ^ 2 = 2 * ((-(Sf (lam (o_np + ↑k))) u + t k) * (Sf (lam (o_np + ↑k))) u) + (-(Sf (lam (o_np + ↑k))) u + t k) ^ 2 -/ ring
    --> A : ℕ;  hA : A < 4
    --> ⊢ 0 ≤ form₁ (fun x => kv (o_Z A) (o_c0 A / o_th A) (o_c1 A / o_th A) ‖x - Rn A‖) (ev (u - (Xs A 0) (x0 u + em t))) (ev (u - (Xs A 0) (x0 u + em t)))
    · have := hl ⟨A, hA⟩ _ (trial_ev (u - Xs A 0 (x0 u + em t))) (by
        --> ⊢ (l ⟨A, hA⟩) (ev (u - (Xs A 0) (x0 u + em t))) = 0
        change L ⟨A, hA⟩ (u - Xs A 0 (x0 u + em t)) = 0
        rw [map_add, ← sub_sub, map_sub, sub_eq_zero]; /-> ⊢ (L ⟨A, hA⟩) (u - (Xs A 0) (x0 u)) = (L ⟨A, hA⟩) ((Xs A 0) (em t)) -/ exact (congrFun e ⟨A, hA⟩).symm)
      --> this : 0 ≤ (fun f => form₁ (fun x => kv (o_Z ↑⟨A, hA⟩) (o_c0 ↑⟨A, hA⟩ / o_th ↑⟨A, hA⟩) (o_c1 ↑⟨A, hA⟩ / o_th ↑⟨A, hA⟩) ‖x - Rn ↑⟨A, hA⟩‖) f f - 0 * ∫ (x : Space), f x ^ 2) (ev (u - (Xs A 0) (x0 u + em t)))
      simpa only [zero_mul, sub_zero] using this
  have inj : Function.Injective F := (injective_iff_map_eq_zero F).2 fun t ht => by
    --> t : Fin o_K → ℝ;  ht : F t = 0  ⊢ t = 0
    have := key 0 t (by rw [ht, show x0 0 = 0 by ext; simp [x0]]; ext; /-> x✝¹ : Fin 4;  x✝ : Fin #(hydrogenShells o_sh)  ⊢ 0 x✝¹ x✝ = (L x✝¹) (0 - (Xs (↑x✝¹) 0) 0) x✝ -/ simp)
    --> this : ∑ z ∈ range o_ny, o_sg z * (Sf (lam z)) 0 ^ 2 + ∑ k, t k ^ 2 ≤ form₁ v1 (ev 0) (ev 0)
    rw [v1_eq hb] at this; simp at this
    --> this : ∑ k, t k ^ 2 ≤ 0
    ext k; /-> k : Fin o_K  ⊢ t k = 0 k -/ simpa using (single_le_sum (fun k _ => sq_nonneg (t k)) (mem_univ k)).trans this
  obtain ⟨t, ht⟩ := (LinearMap.injective_iff_surjective_of_finrank_eq_finrank (by
    --> ⊢ Module.finrank ℝ (Fin o_K → ℝ) = Module.finrank ℝ (Fin 4 → Fin #(hydrogenShells o_sh) → ℝ)
    have := sum_hydrogenShells o_sh fun _ => 1
    --> this : ∑ q ∈ hydrogenShells o_sh, 1 = ∑ l ∈ range o_sh, ∑ k ∈ range (2 * l + 1), ∑ j ∈ range (o_sh - l), 1
    simp only [sum_const, card_range, nsmul_eq_mul, mul_one] at this
    --> this : ↑(#(hydrogenShells o_sh)) = ∑ x ∈ range o_sh, ↑(2 * x + 1) * ↑(o_sh - x)
    norm_cast at this
    --> this : #(hydrogenShells o_sh) = ∑ x ∈ range o_sh, (2 * x + 1) * (o_sh - x)
    simp [Module.finrank_pi_fintype, this, h.1.2])).1 inj fun A => L A (u - Xs A 0 (x0 u))
  --> t : Fin o_K → ℝ;  ht : F t = fun A => (L A) (u - (Xs (↑A) 0) (x0 u))
  exact (le_add_of_nonneg_right (by positivity)).trans (key u t ht)
def uu (I k : ℕ) : O := if I = 3 then orb k else hh I k
theorem dic_sum (s : Finset ℕ) (a : ℕ → ℝ) (c : ℕ → ℕ → ℝ) : dic (fun i => ∑ k ∈ s, a k * c k i) = ∑ k ∈ s, a k • dic (c k) := by
  simp only [dic, sum_smul, smul_sum, mul_smul]; /-> ⊢ ∑ x ∈ range o_N, ∑ x_1 ∈ s, a x_1 • c x_1 x • fn x = ∑ k ∈ s, ∑ x ∈ range o_N, a k • c k x • fn x -/ exact sum_comm
theorem dic_sub (a b : ℕ → ℝ) : dic (fun i => a i - b i) = dic a - dic b := by
  rw [dic, dic, dic, ← sum_sub_distrib]; /-> ⊢ ∑ i ∈ range o_N, (a i - b i) • fn i = ∑ x ∈ range o_N, (a x • fn x - b x • fn x) -/ exact sum_congr rfl fun i _ => sub_smul (a i) (b i) (fn i)
theorem orb_eq (p) : orb p = ∑ t ∈ range (p_n p), p_C p t • fn (p_f (p_J p t)) := rfl
theorem lam_eq (h : One.Facts) {I z} (hI : I < 4) (hz : z < p_gn I) :
    lam (o_off I + z) = ∑ k ∈ range (p_gn I), o_L (o_off I + z) k • uu I k := by
  obtain ⟨-, -, -, -, ⟨a, b, c⟩, ⟨d, e⟩, -⟩ := h
  --> a : o_ny = o_off 4;  b : p_gn 3 = p_M;  c : ∀ I < 4, ∀ k < p_gn I, o_blk (o_off I + k) = I
  --> d : ∀ p < p_M, ∀ t < p_n p, p_f (p_J p t) < o_N;  e : ∀ I < 3, ∀ k < p_gn I, p_gi I k < o_N
  have o (p) (hp : p < p_M) : dic (o_orb p) = orb p := by
    simp only [dic, o_orb, sum_smul]; rw [sum_comm, orb_eq]
    --> ⊢ ∑ y ∈ range (p_n p), ∑ x ∈ range o_N, (if p_f (p_J p y) = x then p_C p y else 0) • fn x = ∑ t ∈ range (p_n p), p_C p t • fn (p_f (p_J p t))
    exact sum_congr rfl fun t ht => by simp [ite_smul, d p hp t (mem_range.1 ht)]
  have lt : o_off I + z < o_ny := by rw [a]; /-> ⊢ o_off I + z < o_off 4 -/ interval_cases I <;> simp [o_off, sum_range_succ] <;> omega
  unfold lam o_lam; simp only [if_pos lt, c I hI z hz]; rw [dic_sum]
  --> ⊢ (∑ k ∈ range (p_gn I), o_L (o_off I + z) k • dic fun i => o_hc I i k) = …
  refine sum_congr rfl fun k hk => congrArg _ ?_
  --> k : ℕ;  hk : k ∈ range (p_gn I)  ⊢ (dic fun i => o_hc I i k) = uu I k
  rw [mem_range] at hk
  --> hk : k < p_gn I
  simp only [o_hc, if_neg hk.not_ge, uu]
  --> ⊢ (dic fun i => if I = 3 then o_orb k i else (if p_gi I k = i then 1 else 0) - ∑ p ∈ range p_M, p_pi I k p * o_orb p i) = if I = 3 then orb k else hh I k
  by_cases i : I = 3
  --> i : I = 3
  · subst i; /-> hI : 3 < 4;  hz : z < p_gn 3;  lt : o_off 3 + z < o_ny;  hk : k < p_gn 3  ⊢ (dic fun i => if 3 = 3 then o_orb k i else (if p_gi 3 k = i then 1 else 0) - ∑ p ∈ range p_M, p_pi 3 k p * o_orb p i) = if 3 = 3 then orb k else hh 3 k -/ exact o k (b ▸ hk)
  --> i : ¬I = 3
  · simp only [if_neg i, hh]
    --> ⊢ (dic fun i => …) = fn (p_gi I k) - pj I k
    refine (dic_sub _ _).trans (congrArg₂ (fun a b : O => a - b) ?_ ?_)
    --> ⊢ (dic fun i => if p_gi I k = i then 1 else 0) = fn (p_gi I k)
    · simp [dic, ite_smul, e I (by omega) k hk]
    --> ⊢ (dic fun i => ∑ p ∈ range p_M, p_pi I k p * o_orb p i) = pj I k
    · exact (dic_sum ..).trans (sum_congr rfl fun p hp => by rw [o p (mem_range.1 hp)])
end W
end
end

-- Module Sdp
section
noncomputable section
namespace W
open QM Numerics Finset SpinOrbitals
theorem Y_comm (t p q r s) : s_Y t p q r s = s_Y t r s p q := by
  unfold s_Y; by_cases h : s_blk t p q = s_blk t r s
  --> h : s_blk t p q = s_blk t r s
  --> ⊢ (if s_blk t p q = s_blk t r s then ∑ k ∈ range (s_rk (s_blk t p q)), s_L (s_at t p q + k) * s_L (s_at t r s + k) else 0) = if s_blk t r s = s_blk t p q then ∑ k ∈ range (s_rk (s_blk t r s)), s_L (s_at t r s + k) * s_L (s_at t p q + k) else 0
  · simp [h, mul_comm]
  --> h : ¬s_blk t p q = s_blk t r s
  --> ⊢ (if s_blk t p q = s_blk t r s then ∑ k ∈ range (s_rk (s_blk t p q)), s_L (s_at t p q + k) * s_L (s_at t r s + k) else 0) = if s_blk t r s = s_blk t p q then ∑ k ∈ range (s_rk (s_blk t r s)), s_L (s_at t r s + k) * s_L (s_at t p q + k) else 0
  · simp [h, Ne.symm h]
theorem Y_pos {ι} (t) (S : Finset ι) (p q : ι → ℕ) (G : ι → ι → ℝ) (h : ∀ x, 0 ≤ qd S G x) :
    0 ≤ ∑ a ∈ S, ∑ b ∈ S, s_Y t (p a) (q a) (p b) (q b) * G a b := by
  let B (a) := s_blk t (p a) (q a)
  refine le_of_le_of_eq (sum_nonneg (s := (S.image B).sigma fun c => range (s_rk c)) fun c _ => h fun a => if B a = c.1 then s_L (s_at t (p a) (q a) + c.2) else 0) ?_
  --> ⊢ (∑ i ∈ (image B S).sigma fun c => range (s_rk c), qd S G fun a => if B a = i.fst then s_L (s_at t (p a) (q a) + i.snd) else 0) = …
  unfold qd; rw [← sum_comm_cycle]
  --> ⊢ ∑ x ∈ S, ∑ y ∈ S, ∑ z ∈ …, (fun a => if B a = z.fst then s_L (s_at t (p a) (q a) + z.snd) else 0) x * G x y * (fun a => if B a = z.fst then s_L (s_at t (p a) (q a) + z.snd) else 0) y = …
  refine sum_congr rfl fun a ha => sum_congr rfl fun b _ => ?_
  --> a : ι;  ha : a ∈ S;  b : ι;  x✝ : b ∈ S  ⊢ ∑ z ∈ …, … a * G a b * … b = …
  rw [sum_sigma, sum_eq_single_of_mem (B a) (mem_image_of_mem _ ha) fun c _ n => by simp [n.symm], s_Y]
  --> ⊢ ∑ s ∈ range (s_rk (B a)), (fun a_1 => if B a_1 = ⟨B a, s⟩.fst then s_L (s_at t (p a_1) (q a_1) + ⟨B a, s⟩.snd) else 0) a * G a b * (fun a_1 => if B a_1 = ⟨B a, s⟩.fst then s_L (s_at t (p a_1) (q a_1) + ⟨B a, s⟩.snd) else 0) b = (if s_blk t (p a) (q a) = s_blk t (p b) (q b) then ∑ k ∈ range (s_rk (s_blk t (p a) (q a))), s_L (s_at t (p a) (q a) + k) * s_L (s_at t (p b) (q b) + k) else 0) * G a b
  by_cases e : B a = B b
  --> e : B a = B b
  · rw [if_pos e, sum_mul]; /-> ⊢ … = ∑ i ∈ range (s_rk (s_blk t (p a) (q a))), s_L (s_at t (p a) (q a) + i) * s_L (s_at t (p b) (q b) + i) * G a b -/ exact sum_congr rfl fun _ _ => by simp [e]; /-> x✝ : x✝¹ ∈ range (s_rk (s_blk t (p a) (q a)))  ⊢ s_L (s_at t (p a) (q a) + x✝¹) * G a b * s_L (s_at t (p b) (q b) + x✝¹) = s_L (s_at t (p a) (q a) + x✝¹) * s_L (s_at t (p b) (q b) + x✝¹) * G a b -/ ring
  --> e : ¬B a = B b
  · rw [if_neg e]; /-> ⊢ … = 0 * G a b -/ simp [Ne.symm e]
theorem gram {ι} (S : Finset ι) (v : ι → Fock) (x) : qd S (fun a b => inner ℝ (v a) (v b)) x = inner ℝ (∑ a ∈ S, x a • v a) (∑ a ∈ S, x a • v a) := by
  rw [sum_inner]; simp only [inner_sum, real_inner_smul_left, real_inner_smul_right]
  --> ⊢ qd S (fun a b => inner ℝ (v a) (v b)) x = ∑ x_1 ∈ S, ∑ x_2 ∈ S, x x_2 * (x x_1 * inner ℝ (v x_1) (v x_2))
  exact sum_congr rfl fun _ _ => sum_congr rfl fun _ _ => by ring
theorem Y_vec (t) (S : Finset (ℕ × ℕ)) (v : ℕ × ℕ → Fock) : 0 ≤ ∑ a ∈ S, ∑ b ∈ S, s_Y t a.1 a.2 b.1 b.2 * inner ℝ (v a) (v b) :=
  Y_pos t S _ _ _ fun x => by rw [gram]; /-> ⊢ 0 ≤ inner ℝ (∑ a ∈ S, x a • v a) (∑ a ∈ S, x a • v a) -/ exact real_inner_self_nonneg
def so (p s : ℕ) := 2 * p + s
theorem so_d (p q) {s t} (a : s < 2) (b : t < 2) : δ (so p s) (so q t) = if s = t then δ p q else 0 := by unfold δ so; grind
@[simp] theorem so0 (p) : so p 0 % 2 = 0 := by unfold so; omega
@[simp] theorem so1 (p) : so p 1 % 2 = 1 := by unfold so; omega
variable (m : SpinOrbitals (· % 2) (spinCount 6 3))
def g1 (p q) := m.γ (so p 0) (so q 0) + m.γ (so p 1) (so q 1)
def g2 (p q r s) := m.Γ (so p 0) (so q 0) (so r 0) (so s 0) + m.Γ (so p 0) (so q 1) (so r 0) (so s 1) +
  m.Γ (so p 1) (so q 0) (so r 1) (so s 0) + m.Γ (so p 1) (so q 1) (so r 1) (so s 1)
theorem g1_comm (p q) : g1 m p q = g1 m q p := by simp only [g1, m.γ_comm (so p _)]
theorem g2_swap (p q r s) : g2 m p q r s = g2 m q p s r := by
  have this (x y z w) : m.Γ x y z w = m.Γ y x w z := by rw [m.Γ_swap_left, m.Γ_swap_right]; /-> ⊢ - -m.Γ y x w z = m.Γ y x w z -/ simp
  simp only [g2, this (so p _)]; /-> ⊢ m.Γ (so q 0) (so p 0) (so s 0) (so r 0) + m.Γ (so q 1) (so p 0) (so s 1) (so r 0) + m.Γ (so q 0) (so p 1) (so s 0) (so r 1) + m.Γ (so q 1) (so p 1) (so s 1) (so r 1) = m.Γ (so q 0) (so p 0) (so s 0) (so r 0) + m.Γ (so q 0) (so p 1) (so s 0) (so r 1) + m.Γ (so q 1) (so p 0) (so s 1) (so r 0) + m.Γ (so q 1) (so p 1) (so s 1) (so r 1) -/ ring
def S2 (f : ℕ → ℕ → ℝ) := ∑ p ∈ range p_M, ∑ q ∈ range p_M, f p q
def S4 (f : ℕ → ℕ → ℕ → ℕ → ℝ) := ∑ p ∈ range p_M, ∑ q ∈ range p_M, ∑ r ∈ range p_M, ∑ s ∈ range p_M, f p q r s
theorem S4_23 (f) : S4 f = S4 fun p q r s => f p r q s := sum_congr rfl fun _ _ => sum_comm
theorem S4_34 (f) : S4 f = S4 fun p q r s => f p q s r := sum_congr rfl fun _ _ => sum_congr rfl fun _ _ => sum_comm
theorem S4_12 (f) : S4 f = S4 fun p q r s => f q p r s := sum_comm
theorem S4_add (f g : ℕ → ℕ → ℕ → ℕ → ℝ) : S4 (fun p q r s => f p q r s + g p q r s) = S4 f + S4 g := by simp only [S4, sum_add_distrib]
theorem S4_sub (f g : ℕ → ℕ → ℕ → ℕ → ℝ) : S4 (fun p q r s => f p q r s - g p q r s) = S4 f - S4 g := by simp only [S4, sum_sub_distrib]
theorem S4_mul (c : ℝ) (f : ℕ → ℕ → ℕ → ℕ → ℝ) : S4 (fun p q r s => c * f p q r s) = c * S4 f := by simp only [S4, mul_sum]
theorem Y_four (t) (v : ℕ → ℕ → Fock) : 0 ≤ S4 fun p q r s => s_Y t p q r s * inner ℝ (v p q) (v r s) := by
  simpa only [PP, sum_product, S4] using Y_vec t PP fun a => v a.1 a.2
theorem S4_d (f : ℕ → ℕ → ℕ → ℕ → ℝ) (g : ℕ → ℕ → ℝ) : S4 (fun p q r s => f p q r s * (δ q s * g p r)) = S2 fun p r => (∑ q ∈ range p_M, f p q r q) * g p r := by
  rw [S4_23]; refine sum_congr rfl fun _ _ => sum_congr rfl fun _ _ => ?_
  --> x✝³ : ℕ;  x✝² : x✝³ ∈ range p_M;  x✝¹ : ℕ;  x✝ : x✝¹ ∈ range p_M
  --> ⊢ ∑ r ∈ range p_M, ∑ s ∈ range p_M, (fun p q r s => f p r q s * (δ r s * g p q)) x✝³ x✝¹ r s = (fun p r => …) x✝³ x✝¹
  beta_reduce; rw [sum_mul]; /-> ⊢ ∑ r ∈ range p_M, ∑ s ∈ range p_M, f x✝³ r x✝¹ s * (δ r s * g x✝³ x✝¹) = ∑ i ∈ range p_M, f x✝³ i x✝¹ i * g x✝³ x✝¹ -/ exact sum_congr rfl fun q hq => by simp [δ, mem_range.1 hq]
theorem S2_d (f : ℕ → ℕ → ℝ) : S2 (fun p r => f p r * δ p r) = ∑ p ∈ range p_M, f p p :=
  sum_congr rfl fun q hq => by simp [δ, mem_range.1 hq]
def ex (a b p q) := m.c (so q b) (m.a (so p a) m.Ψ)
theorem c_G0 : 0 ≤ s_Y 0 p_M 0 p_M 0 + 2 * S2 (fun p r => s_Y 0 p r p_M 0 * g1 m p r) +
    S2 (fun p r => (∑ q ∈ range p_M, s_Y 0 p q r q) * g1 m p r) + S4 fun p q r s => s_Y 0 p r s q * g2 m p q r s := by
  have H := Y_vec 0 (insert (p_M, 0) PP) fun a => if a ∈ PP then ex m 0 0 a.1 a.2 + ex m 1 1 a.1 a.2 else m.Ψ
  --> H : 0 ≤ ∑ a ∈ insert (p_M, 0) PP, ∑ b ∈ insert (p_M, 0) PP, s_Y 0 a.1 a.2 b.1 b.2 * inner ℝ (if a ∈ PP then ex m 0 0 a.1 a.2 + ex m 1 1 a.1 a.2 else m.Ψ) (if b ∈ PP then ex m 0 0 b.1 b.2 + ex m 1 1 b.1 b.2 else m.Ψ)
  have n : (p_M, 0) ∉ PP := by simp [PP]
  have a (p q) : inner ℝ (ex m 0 0 p q + ex m 1 1 p q) m.Ψ = g1 m p q := by simp only [inner_add_left, ex, m.adjoint]; /-> ⊢ inner ℝ ((m.a (so p 0)) m.Ψ) ((m.a (so q 0)) m.Ψ) + inner ℝ ((m.a (so p 1)) m.Ψ) ((m.a (so q 1)) m.Ψ) = g1 m p q -/ rfl
  have b (p q r s) : inner ℝ (ex m 0 0 p q + ex m 1 1 p q) (ex m 0 0 r s + ex m 1 1 r s) = δ q s * g1 m p r + g2 m p s q r := by
    simp [inner_add_left, inner_add_right, ex, m.G, so_d, g1, g2, m.Γ_swap_right _ _ (so r _)]; ring
  simp only [sum_insert n, if_neg n] at H
  --> H : 0 ≤ s_Y 0 p_M 0 p_M 0 * inner ℝ m.Ψ m.Ψ + ∑ x ∈ PP, s_Y 0 p_M 0 x.1 x.2 * inner ℝ m.Ψ (if x ∈ PP then ex m 0 0 x.1 x.2 + ex m 1 1 x.1 x.2 else m.Ψ) + ∑ x ∈ PP, (s_Y 0 x.1 x.2 p_M 0 * inner ℝ (if x ∈ PP then ex m 0 0 x.1 x.2 + ex m 1 1 x.1 x.2 else m.Ψ) m.Ψ + ∑ b ∈ PP, s_Y 0 x.1 x.2 b.1 b.2 * inner ℝ (if x ∈ PP then ex m 0 0 x.1 x.2 + ex m 1 1 x.1 x.2 else m.Ψ) …)
  simp +contextual only [if_true, m.normal, real_inner_comm (_ + _) m.Ψ, a, b, Y_comm 0 p_M 0 (Prod.fst _), mul_add, sum_add_distrib] at H
  --> H : 0 ≤ s_Y 0 p_M 0 p_M 0 * 1 + ∑ x ∈ PP, s_Y 0 x.1 x.2 p_M 0 * g1 m x.1 x.2 + (∑ x ∈ PP, s_Y 0 x.1 x.2 p_M 0 * g1 m x.1 x.2 + (∑ x ∈ PP, ∑ x_1 ∈ PP, s_Y 0 x.1 x.2 x_1.1 x_1.2 * (δ x.2 x_1.2 * g1 m x.1 x_1.1) + ∑ x ∈ PP, ∑ x_1 ∈ PP, s_Y 0 x.1 x.2 x_1.1 x_1.2 * g2 m x.1 x_1.2 x.2 x_1.1))
  rw [← S4_d, S4_23 fun p q r s => _ * g2 m p q r s, S4_34 fun p q r s => _ * g2 m p r q s]
  --> ⊢ 0 ≤ (… + S4 fun p q r s => s_Y 0 p q r s * (δ q s * g1 m p r)) + S4 fun p q r s => s_Y 0 p q r s * g2 m p s q r
  simp only [PP, sum_product] at H
  --> H : 0 ≤ s_Y 0 p_M 0 p_M 0 * 1 + ∑ x ∈ range p_M, ∑ x_1 ∈ range p_M, s_Y 0 x x_1 p_M 0 * g1 m x x_1 + (∑ x ∈ range p_M, ∑ x_1 ∈ range p_M, s_Y 0 x x_1 p_M 0 * g1 m x x_1 + (∑ x ∈ range p_M, ∑ x_1 ∈ range p_M, ∑ x_2 ∈ range p_M, ∑ x_3 ∈ range p_M, s_Y 0 x x_1 x_2 x_3 * (δ x_1 x_3 * g1 m x x_2) + ∑ x ∈ range p_M, ∑ x_1 ∈ range p_M, ∑ x_2 ∈ range p_M, ∑ x_3 ∈ range p_M, s_Y 0 x x_1 x_2 x_3 * g2 m x x_3 x_1 x_2))
  unfold S2 S4; /-> ⊢ 0 ≤ s_Y 0 p_M 0 p_M 0 + 2 * ∑ p ∈ range p_M, ∑ q ∈ range p_M, (fun p r => s_Y 0 p r p_M 0 * g1 m p r) p q + ∑ p ∈ range p_M, ∑ q ∈ range p_M, ∑ r ∈ range p_M, ∑ s ∈ range p_M, (fun p q r s => s_Y 0 p q r s * (δ q s * g1 m p r)) p q r s + ∑ p ∈ range p_M, ∑ q ∈ range p_M, ∑ r ∈ range p_M, ∑ s ∈ range p_M, (fun p q r s => s_Y 0 p q r s * g2 m p s q r) p q r s -/ linarith
theorem c_G1 : 0 ≤ 3 * S2 (fun p r => (∑ q ∈ range p_M, s_Y 1 p q r q) * g1 m p r) -
    S4 (fun p q r s => (2 * s_Y 1 p s r q + s_Y 1 p r s q) * g2 m p q r s) := by
  have a := Y_four 1 fun p q => ex m 0 0 p q - ex m 1 1 p q
  --> a : 0 ≤ S4 fun p q r s => s_Y 1 p q r s * inner ℝ (ex m 0 0 p q - ex m 1 1 p q) (ex m 0 0 r s - ex m 1 1 r s)
  have b := Y_four 1 (ex m 0 1)
  --> b : 0 ≤ S4 fun p q r s => s_Y 1 p q r s * inner ℝ (ex m 0 1 p q) (ex m 0 1 r s)
  have c := Y_four 1 (ex m 1 0)
  --> c : 0 ≤ S4 fun p q r s => s_Y 1 p q r s * inner ℝ (ex m 1 0 p q) (ex m 1 0 r s)
  simp only [add_mul, S4_add]
  --> ⊢ 0 ≤ … - ((S4 fun p q r s => 2 * s_Y 1 p s r q * g2 m p q r s) + S4 fun p q r s => s_Y 1 p r s q * g2 m p q r s)
  rw [← S4_d, S4_23 fun p q r s => _ * g2 m p q r s, S4_34 fun p q r s => _ * g2 m p r q s, S4_23 fun p q r s => _ * g2 m p s q r,
    S4_23 fun p q r s => _ * g2 m p q r s, S4_34 fun p q r s => _ * g2 m p r q s]
  --> ⊢ 0 ≤ (3 * S4 fun p q r s => s_Y 1 p q r s * (δ q s * g1 m p r)) - ((S4 fun p q r s => 2 * s_Y 1 p q r s * g2 m p s r q) + S4 fun p q r s => s_Y 1 p q r s * g2 m p s q r)
  refine le_of_le_of_eq (add_nonneg a (mul_nonneg zero_le_two (add_nonneg b c))) ?_
  --> ⊢ (S4 fun p q r s => s_Y 1 p q r s * inner ℝ (ex m 0 0 p q - ex m 1 1 p q) (ex m 0 0 r s - ex m 1 1 r s)) + 2 * ((S4 fun p q r s => s_Y 1 p q r s * inner ℝ (ex m 0 1 p q) (ex m 0 1 r s)) + S4 fun p q r s => s_Y 1 p q r s * inner ℝ (ex m 1 0 p q) (ex m 1 0 r s)) = …
  simp only [← S4_add, ← S4_mul, ← S4_sub]; congr 1; ext p q r s
  --> p q r s : ℕ
  --> ⊢ … + 2 * (… + …) = 3 * (s_Y 1 p q r s * (δ q s * g1 m p r)) - (2 * s_Y 1 p q r s * g2 m p s r q + s_Y 1 p q r s * g2 m p s q r)
  simp [inner_sub_left, inner_sub_right, ex, m.G, so_d, g1, g2, m.Γ_swap_right _ _ (so r _)]; ring
theorem c_Q : 0 ≤ 4 * S2 (fun p q => s_Y 2 p q p q) - 2 * S2 (fun p q => s_Y 2 p q q p)
    - 2 * S2 (fun p r => (∑ q ∈ range p_M, s_Y 2 q p q r) * g1 m p r) - 2 * S2 (fun p r => (∑ q ∈ range p_M, s_Y 2 p q r q) * g1 m p r)
    + S2 (fun p r => (∑ q ∈ range p_M, s_Y 2 q p r q) * g1 m p r) + S2 (fun p r => (∑ q ∈ range p_M, s_Y 2 p q q r) * g1 m p r)
    + S4 fun p q r s => s_Y 2 p q r s * g2 m p q r s := by
  have a (s t) := Y_four 2 fun p q => m.c (so p s) (m.c (so q t) m.Ψ)
  --> a : ∀ (s t : ℕ), 0 ≤ S4 fun p q r s_1 => s_Y 2 p q r s_1 * inner ℝ ((m.c (so p s)) ((m.c (so q t)) m.Ψ)) ((m.c (so r s)) ((m.c (so s_1 t)) m.Ψ))
  have e1 := (S4_d (s_Y 2) δ).trans (S2_d _)
  --> e1 : (S4 fun p q r s => s_Y 2 p q r s * (δ q s * δ p r)) = ∑ p ∈ range p_M, ∑ q ∈ range p_M, s_Y 2 p q p q
  have e2 := (S4_d (fun p q r s => s_Y 2 p q s r) δ).trans (S2_d _)
  --> e2 : (S4 fun p q r s => s_Y 2 p q s r * (δ q s * δ p r)) = ∑ p ∈ range p_M, ∑ q ∈ range p_M, s_Y 2 p q q p
  have e3 := S4_d (fun p q r s => s_Y 2 q p s r) (g1 m)
  --> e3 : (S4 fun p q r s => s_Y 2 q p s r * (δ q s * g1 m p r)) = S2 fun p r => (∑ q ∈ range p_M, s_Y 2 q p q r) * g1 m p r
  have e4 := S4_d (fun p q r s => s_Y 2 q p r s) (g1 m)
  --> e4 : (S4 fun p q r s => s_Y 2 q p r s * (δ q s * g1 m p r)) = S2 fun p r => (∑ q ∈ range p_M, s_Y 2 q p r q) * g1 m p r
  have e5 := S4_d (fun p q r s => s_Y 2 p q s r) (g1 m)
  --> e5 : (S4 fun p q r s => s_Y 2 p q s r * (δ q s * g1 m p r)) = S2 fun p r => (∑ q ∈ range p_M, s_Y 2 p q q r) * g1 m p r
  rw [S4_34] at e2 e3 e5; rw [S4_12] at e3 e4
  --> e2 : (S4 fun p q r s => s_Y 2 p q r s * (δ q r * δ p s)) = ∑ p ∈ range p_M, ∑ q ∈ range p_M, s_Y 2 p q q p
  --> e3 : (S4 fun p q r s => s_Y 2 p q r s * (δ p r * g1 m q s)) = …
  --> e4 : (S4 fun p q r s => s_Y 2 p q r s * (δ p s * g1 m q r)) = …
  --> e5 : (S4 fun p q r s => s_Y 2 p q r s * (δ q r * g1 m p s)) = …
  rw [← e3, ← e4, ← e5, ← S4_d, S2, S2, ← e1, ← e2]
  --> ⊢ 0 ≤ ((((((4 * S4 fun p q r s => s_Y 2 p q r s * (δ q s * δ p r)) - 2 * S4 fun p q r s => s_Y 2 p q r s * (δ q r * δ p s)) - 2 * S4 fun p q r s => s_Y 2 p q r s * (δ p r * g1 m q s)) - 2 * S4 fun p q r s => s_Y 2 p q r s * (δ q s * g1 m p r)) + S4 fun p q r s => s_Y 2 p q r s * (δ p s * g1 m q r)) + S4 fun p q r s => s_Y 2 p q r s * (δ q r * g1 m p s)) + …
  refine le_of_le_of_eq (add_nonneg (add_nonneg (a 0 0) (a 0 1)) (add_nonneg (a 1 0) (a 1 1))) ?_
  simp only [← S4_add, ← S4_mul, ← S4_sub]; congr 1; ext p q r s
  --> p q r s : ℕ  ⊢ (long)
  simp [m.Q, so_d, g1, g2, m.Γ_comm (so r _), m.γ_comm (so r _), m.γ_comm (so s _)]; ring
def out (v w : Fock) : ℝ := inner ℝ v (m.total 0 w + m.total 1 w) -
  ∑ r ∈ range p_M, (inner ℝ (m.a (so r 0) v) (m.a (so r 0) w) + inner ℝ (m.a (so r 1) v) (m.a (so r 1) w))
theorem out_psd (n) (v : ℕ → Fock) : psd n fun i j => out m (v i) (v j) := by
  refine psd_congr (psd_add (m.psd_outside 0 (I := (range p_M).image (so · 0)) (by simp) n v) (m.psd_outside 1 (I := (range p_M).image (so · 1)) (by simp) n v)) fun i _ j _ => ?_
  --> i : ℕ;  x✝¹ : i < n;  j : ℕ;  x✝ : j < n
  --> ⊢ inner ℝ (v i) ((m.total 0) (v j)) - ∑ r ∈ image (fun x => so x 0) (range p_M), inner ℝ ((m.a r) (v i)) ((m.a r) (v j)) + (inner ℝ (v i) ((m.total 1) (v j)) - ∑ r ∈ image (fun x => so x 1) (range p_M), inner ℝ ((m.a r) (v i)) ((m.a r) (v j))) = out m (v i) (v j)
  rw [sum_image (by intro a _ b _; simp [so]), sum_image (by intro a _ b _; simp [so]), out, inner_add_right, sum_add_distrib]; ring
def ct (p q) := ∑ r ∈ range p_M, g2 m p r q r
def tr := ∑ r ∈ range p_M, g1 m r r
theorem out_a (p q) : out m (m.a (so p 0) m.Ψ) (m.a (so q 0) m.Ψ) + out m (m.a (so p 1) m.Ψ) (m.a (so q 1) m.Ψ) = 5 * g1 m p q - ct m p q := by
  simp [out, m.total_a, m.total_Ψ, δ, spinCount, inner_add_right, inner_sub_right, real_inner_smul_right, g1, ct, g2, γ, Γ, sum_add_distrib]; ring
theorem out_0 : out m m.Ψ m.Ψ = 6 - tr m := by
  simp only [out, m.total_Ψ, inner_add_right, real_inner_smul_right, m.normal, tr, g1, γ]; /-> ⊢ ↑(spinCount 6 3 0) * 1 + ↑(spinCount 6 3 1) * 1 - ∑ r ∈ range p_M, (inner ℝ ((m.a (so r 0)) m.Ψ) ((m.a (so r 0)) m.Ψ) + inner ℝ ((m.a (so r 1)) m.Ψ) ((m.a (so r 1)) m.Ψ)) = 6 - ∑ r ∈ range p_M, (inner ℝ ((m.a (so r 0)) m.Ψ) ((m.a (so r 0)) m.Ψ) + inner ℝ ((m.a (so r 1)) m.Ψ) ((m.a (so r 1)) m.Ψ)) -/ norm_num [spinCount]
theorem out_c {p q s} (hq : q < p_M) (hp : p < p_M) (hs : s < 2) : out m (m.c (so p s) m.Ψ) (m.c (so q s) m.Ψ) =
    δ p q * (6 - tr m) - out m (m.a (so q s) m.Ψ) (m.a (so p s) m.Ψ) := by
  have e (r t) := m.G r (so p s) r t
  --> e : ∀ (r t : ℕ), inner ℝ ((m.c (so p s)) ((m.a r) m.Ψ)) ((m.c t) ((m.a r) m.Ψ)) = δ (so p s) t * m.γ r r - m.Γ r t r (so p s)
  have k (r) : inner ℝ (m.a r (m.c (so p s) m.Ψ)) (m.a r (m.c (so q s) m.Ψ)) = δ r (so p s) * δ r (so q s) - δ r (so p s) * m.γ (so q s) r - δ r (so q s) * m.γ r (so p s)
      + δ p q * m.γ r r - m.Γ (so q s) r (so p s) r := by
    simp only [m.ac, inner_sub_left, inner_sub_right, real_inner_smul_left, real_inner_smul_right, m.normal, m.G, so_d _ _ hs hs, if_true]
    --> ⊢ δ r (so q s) * (δ r (so p s) * 1) - δ r (so q s) * inner ℝ ((m.c (so p s)) ((m.a r) m.Ψ)) m.Ψ - (δ r (so p s) * inner ℝ m.Ψ ((m.c (so q s)) ((m.a r) m.Ψ)) - (δ p q * m.γ r r - m.Γ r (so q s) r (so p s))) = …
    rw [real_inner_comm _ m.Ψ, m.adjoint, m.adjoint, m.Γ_swap_left, m.Γ_swap_right, m.γ_comm (so q s)]; simp only [γ]; ring
  simp only [out, k, m.total_c, m.total_a, m.total_Ψ, map_smul, inner_add_right, inner_sub_right, real_inner_smul_right, m.inner_c, m.normal]
  interval_cases s <;> simp [so_d] <;>
  simp only [sum_add_distrib, sum_sub_distrib, ← mul_sum, tr, g1, Γ] <;>
  simp [δ, spinCount, hp, hq, γ, eq_comm (a := q)] <;> split_ifs <;> ring
theorem sdp : 0 ≤ s_0 + S2 (fun p r => s_1 p r * g1 m p r) + S4 fun p q r s => s_2 p q r s * g2 m p q r s := by
  have a := c_G0 m; have b := c_G1 m; have c := c_Q m
  --> a : 0 ≤ ((s_Y 0 p_M 0 p_M 0 + 2 * S2 fun p r => s_Y 0 p r p_M 0 * g1 m p r) + S2 fun p r => (∑ q ∈ range p_M, s_Y 0 p q r q) * g1 m p r) + S4 fun p q r s => s_Y 0 p r s q * g2 m p q r s
  --> b : 0 ≤ (3 * S2 fun p r => (∑ q ∈ range p_M, s_Y 1 p q r q) * g1 m p r) - S4 fun p q r s => (2 * s_Y 1 p s r q + s_Y 1 p r s q) * g2 m p q r s
  --> c : 0 ≤ ((((((4 * S2 fun p q => s_Y 2 p q p q) - 2 * S2 fun p q => s_Y 2 p q q p) - 2 * S2 fun p r => (∑ q ∈ range p_M, s_Y 2 q p q r) * g1 m p r) - 2 * S2 fun p r => (∑ q ∈ range p_M, s_Y 2 p q r q) * g1 m p r) + S2 fun p r => (∑ q ∈ range p_M, s_Y 2 q p r q) * g1 m p r) + S2 fun p r => (∑ q ∈ range p_M, s_Y 2 p q q r) * g1 m p r) + S4 fun p q r s => s_Y 2 p q r s * g2 m p q r s
  have Y (t v w) := Y_pos t (range p_M) (fun p => p) (fun _ => 0) _ (psd_add (out_psd m p_M v) (out_psd m p_M w))
  --> Y : ∀ (t : ℕ) (v w : ℕ → Fock), 0 ≤ ∑ a ∈ range p_M, ∑ b ∈ range p_M, s_Y t a 0 b 0 * (out m (v a) (v b) + out m (w a) (w b))
  have d : 0 ≤ S2 fun p r => s_Y 3 p 0 r 0 * (5 * g1 m p r - ct m p r) := by
    simpa only [out_a, S2] using Y 3 (fun p => m.a (so p 0) m.Ψ) (fun p => m.a (so p 1) m.Ψ)
  have e : 0 ≤ S2 fun p r => (12 - 2 * tr m) * s_Y 4 p 0 r 0 * δ p r - s_Y 4 p 0 r 0 * (5 * g1 m p r - ct m p r) := by
    refine (Y 4 (fun p => m.c (so p 0) m.Ψ) (fun p => m.c (so p 1) m.Ψ)).trans_eq (sum_comm.trans (sum_congr rfl fun p hp => sum_congr rfl fun q hq => ?_))
    --> p : ℕ;  hp : p ∈ range p_M;  q : ℕ;  hq : q ∈ range p_M
    --> ⊢ s_Y 4 q 0 p 0 * (out m ((m.c (so q 0)) m.Ψ) ((m.c (so p 0)) m.Ψ) + out m ((m.c (so q 1)) m.Ψ) ((m.c (so p 1)) m.Ψ)) = (fun p r => …) p q
    rw [mem_range] at hp hq
    --> hp : p < p_M;  hq : q < p_M
    beta_reduce
    --> ⊢ … = (12 - 2 * tr m) * s_Y 4 p 0 q 0 * δ p q - s_Y 4 p 0 q 0 * (5 * g1 m p q - ct m p q)
    rw [out_c m hp hq two_pos, out_c m hp hq one_lt_two, ← out_a, Y_comm, δ_comm]; /-> ⊢ s_Y 4 p 0 q 0 * (δ p q * (6 - tr m) - out m ((m.a (so p 0)) m.Ψ) ((m.a (so q 0)) m.Ψ) + (δ p q * (6 - tr m) - out m ((m.a (so p 1)) m.Ψ) ((m.a (so q 1)) m.Ψ))) = … - s_Y 4 p 0 q 0 * (out m ((m.a (so p 0)) m.Ψ) ((m.a (so q 0)) m.Ψ) + out m ((m.a (so p 1)) m.Ψ) ((m.a (so q 1)) m.Ψ)) -/ ring
  have f : S4 (fun p q r s => (if q = s then s_Y 4 p 0 r 0 - s_Y 3 p 0 r 0 else 0) * g2 m p q r s) = S2 fun p r => (s_Y 4 p 0 r 0 - s_Y 3 p 0 r 0) * ct m p r := by
    rw [S4_23]; refine sum_congr rfl fun _ _ => sum_congr rfl fun _ _ => ?_
    --> x✝³ : ℕ;  x✝² : x✝³ ∈ range p_M;  x✝¹ : ℕ;  x✝ : x✝¹ ∈ range p_M
    --> ⊢ ∑ r ∈ range p_M, ∑ s ∈ range p_M, (fun p q r s => (if r = s then s_Y 4 p 0 q 0 - s_Y 3 p 0 q 0 else 0) * g2 m p r q s) x✝³ x✝¹ r s = (fun p r => …) x✝³ x✝¹
    beta_reduce
    --> ⊢ ∑ r ∈ range p_M, ∑ s ∈ range p_M, (if r = s then s_Y 4 x✝³ 0 x✝¹ 0 - s_Y 3 x✝³ 0 x✝¹ 0 else 0) * g2 m x✝³ r x✝¹ s = (s_Y 4 x✝³ 0 x✝¹ 0 - s_Y 3 x✝³ 0 x✝¹ 0) * ct m x✝³ x✝¹
    rw [ct, mul_sum]; /-> ⊢ … = ∑ i ∈ range p_M, … * g2 m x✝³ i x✝¹ i -/ exact sum_congr rfl fun q hq => by simp [mem_range.1 hq]
  have g (c : ℝ) : S2 (fun p r => (if p = r then c else 0) * g1 m p r) = c * tr m := by
    rw [tr, mul_sum]; /-> ⊢ (S2 fun p r => (if p = r then c else 0) * g1 m p r) = ∑ i ∈ range p_M, c * g1 m i i -/ exact sum_congr rfl fun q hq => by simp [mem_range.1 hq]
  have A (f g : ℕ → ℕ → ℝ) : S2 (fun p q => f p q + g p q) = S2 f + S2 g := by simp only [S2, sum_add_distrib]
  have B (f g : ℕ → ℕ → ℝ) : S2 (fun p q => f p q - g p q) = S2 f - S2 g := by simp only [S2, sum_sub_distrib]
  have C (c : ℝ) (f : ℕ → ℕ → ℝ) : S2 (fun p q => c * f p q) = c * S2 f := by simp only [S2, mul_sum]
  rw [B, S2_d, ← mul_sum] at e
  --> e : 0 ≤ (12 - 2 * tr m) * ∑ i ∈ range p_M, s_Y 4 i 0 i 0 - S2 fun p r => s_Y 4 p 0 r 0 * (5 * g1 m p r - ct m p r)
  simp only [s_2, s_1, s_0, sum_add_distrib, sum_sub_distrib, ← mul_sum]
  simp only [add_mul, sub_mul, mul_sub, S4_add, S4_sub, f, A, B, g, mul_assoc, mul_left_comm (s_Y ..) (5:ℝ), C] at b d e ⊢
  --> b : 0 ≤ … - ((S4 fun p q r s => 2 * (s_Y 1 p s r q * g2 m p q r s)) + S4 fun p q r s => s_Y 1 p r s q * g2 m p q r s)
  --> d : 0 ≤ (5 * S2 fun p q => s_Y 3 p 0 q 0 * g1 m p q) - S2 fun p q => s_Y 3 p 0 q 0 * ct m p q
  --> e : 0 ≤ 12 * ∑ i ∈ range p_M, s_Y 4 i 0 i 0 - 2 * (tr m * ∑ i ∈ range p_M, s_Y 4 i 0 i 0) - ((5 * S2 fun p q => s_Y 4 p 0 q 0 * g1 m p q) - S2 fun p q => s_Y 4 p 0 q 0 * ct m p q)
  --> ⊢ (long)
  unfold S2 at *; linarith
end W
end
end

-- Module Low
def Low.Facts : Prop :=
  (∀ «p» : ℕ, «p» < (Numerics.«p_M») → (∀ «q» : ℕ, «q» < (Numerics.«p_M») → (((Numerics.«l_blk» «p» «q») < (8 : ℕ)) ∧ (((Numerics.«l_pos» «p» «q») < (Numerics.«l_n» (Numerics.«l_blk» «p» «q»))) ∧ (((Numerics.«l_P» (Numerics.«l_blk» «p» «q») (Numerics.«l_pos» «p» «q»)) = «p») … (the rest restates the numerics in Lean)
section
noncomputable section
namespace W
open QM Numerics Finset
def TT (f : ℕ × ℕ → ℝ) (a : ℕ × ℕ) : ℝ := l_t a.1 a.2 (f a) (f a.swap)
theorem TT_TT (f) : TT (TT f) = f := by
  have r : l_rho ^ 2 = 1 / 2 := Real.sq_sqrt (by norm_num)
  ext ⟨p, q⟩; simp only [TT, l_t, Prod.swap]; /-> p q : ℕ  ⊢ (long) -/ grind
theorem TT_adj (f g : ℕ × ℕ → ℝ) : ∑ a ∈ PP, TT f a * g a = ∑ a ∈ PP, f a * TT g a := by
  have s (F : ℕ × ℕ → ℝ) : ∑ a ∈ PP, F a = (∑ a ∈ PP, (F a + F a.swap)) / 2 := by
    rw [sum_add_distrib, show ∑ a ∈ PP, F a.swap = ∑ a ∈ PP, F a by simp only [PP, sum_product]; exact sum_comm]; /-> ⊢ ∑ a ∈ PP, F a = (∑ x ∈ PP, F x + ∑ a ∈ PP, F a) / 2 -/ ring
  rw [s, s fun a => f a * _]; congr 2; ext ⟨p, q⟩; simp only [TT, l_t, Prod.swap]; grind
theorem qd_TT (m x) : qd PP (fun a b => l_K m a.1 a.2 b.1 b.2) (TT x) = qd PP (fun a b => l_T m a.1 a.2 b.1 b.2) x := by
  simp only [qd, mul_assoc, ← mul_sum, ← TT_adj]
  --> ⊢ ∑ x_1 ∈ PP, TT x x_1 * ∑ a ∈ PP, TT (fun a => l_K m x_1.1 x_1.2 a.1 a.2) a * x a = ∑ x_1 ∈ PP, x x_1 * ∑ i ∈ PP, l_T m x_1.1 x_1.2 i.1 i.2 * x i
  simp only [mul_comm (TT _ _) (x _)]
  --> ⊢ ∑ x_1 ∈ PP, TT x x_1 * ∑ x_2 ∈ PP, x x_2 * TT … x_2 = …
  rw [TT_adj]; refine sum_congr rfl fun a _ => congrArg _ ?_
  --> a : ℕ × ℕ;  x✝ : a ∈ PP  ⊢ TT (fun x_1 => …) a = ∑ i ∈ PP, l_T m a.1 a.2 i.1 i.2 * x i
  rw [TT, l_t]; simp only [l_T, l_t.eq_1 a.1]
  split_ifs <;> (try simp only [← sum_add_distrib, ← sum_sub_distrib, mul_sum]) <;>
    exact sum_congr rfl fun _ _ => by simp only [TT, Prod.swap]; ring
theorem inPP {a : ℕ × ℕ} : a ∈ PP ↔ a.1 < p_M ∧ a.2 < p_M := by simp [PP]
theorem blk_sum (h : Low.Facts) (f : ℕ × ℕ → ℝ) : ∑ a ∈ PP, f a = ∑ b ∈ range 8, ∑ i ∈ range (l_n b), f (l_P b i, l_Q b i) := by
  have a := fun p q a b => h.1 p a q b
  --> a : ∀ (p q : ℕ), p < p_M → q < p_M → l_blk p q < 8 ∧ l_pos p q < l_n (l_blk p q) ∧ l_P (l_blk p q) (l_pos p q) = p ∧ l_Q (l_blk p q) (l_pos p q) = q
  have b := fun p q a b => h.2.1 p a q b
  --> b : ∀ (p q : ℕ), p < 8 → q < l_n p → l_P p q < p_M ∧ l_Q p q < p_M ∧ l_blk (l_P p q) (l_Q p q) = p ∧ l_pos (l_P p q) (l_Q p q) = q
  rw [sum_sigma']
  --> ⊢ ∑ a ∈ PP, f a = ∑ x ∈ (range 8).sigma fun b => range (l_n b), f (l_P x.fst x.snd, l_Q x.fst x.snd)
  refine sum_nbij' (fun a => ⟨l_blk a.1 a.2, l_pos a.1 a.2⟩) (fun s => (l_P s.1 s.2, l_Q s.1 s.2)) ?_ ?_ ?_ ?_ ?_ <;>
    rintro ⟨p, q⟩ <;> simp +contextual [inPP, a, b]
theorem blk_le (h : Low.Facts) {m} (hm : m < 2) (x) : qd PP (fun a b => l_T m a.1 a.2 b.1 b.2) x ≤
    ∑ b ∈ range 8, quad (l_n b) (fun i j => l_M m b j i) fun i => x (l_P b i, l_Q b i) := by
  have e0 : 0 ≤ l_eps := by norm_num [l_eps]
  calc _ ≤ ∑ a ∈ PP, ∑ b ∈ PP, ((if l_blk a.1 a.2 = l_blk b.1 b.2 then x a * l_T m a.1 a.2 b.1 b.2 * x b else 0) + l_eps / 2 * (x a ^ 2 + x b ^ 2)) := by
        refine sum_le_sum fun a ha => sum_le_sum fun b hb => ?_
        --> a : ℕ × ℕ;  ha : a ∈ PP;  b : ℕ × ℕ;  hb : b ∈ PP
        --> ⊢ x a * (fun a b => l_T m a.1 a.2 b.1 b.2) a b * x b ≤ … + l_eps / 2 * (x a ^ 2 + x b ^ 2)
        rw [inPP] at ha hb
        --> ha : a.1 < p_M ∧ a.2 < p_M;  hb : b.1 < p_M ∧ b.2 < p_M
        split_ifs with c
        --> c : l_blk a.1 a.2 = l_blk b.1 b.2
        --> ⊢ … ≤ x a * l_T m a.1 a.2 b.1 b.2 * x b + l_eps / 2 * (x a ^ 2 + x b ^ 2)
        · exact le_add_of_nonneg_right (by positivity)
        --> c : ¬l_blk a.1 a.2 = l_blk b.1 b.2
        --> ⊢ x a * (fun a b => l_T m a.1 a.2 b.1 b.2) a b * x b ≤ 0 + l_eps / 2 * (x a ^ 2 + x b ^ 2)
        obtain ⟨u, v⟩ := abs_le.1 ((h.2.2.1 m hm _ ha.1 _ ha.2 _ hb.1 _ hb.2).resolve_left c)
        --> u : -l_eps ≤ l_T m a.1 a.2 b.1 b.2;  v : l_T m a.1 a.2 b.1 b.2 ≤ l_eps
        linear_combination (x a - x b) ^ 2 / 4 * u + (x a + x b) ^ 2 / 4 * v
    _ = ∑ a ∈ PP, (∑ b ∈ PP, (if l_blk a.1 a.2 = l_blk b.1 b.2 then x a * l_T m a.1 a.2 b.1 b.2 * x b else 0) + l_eps * (PP.card : ℝ) * x a ^ 2) := by
        simp only [sum_add_distrib, ← mul_sum, sum_const, nsmul_eq_mul]; /-> ⊢ (∑ x_1 ∈ PP, ∑ x_2 ∈ PP, if l_blk x_1.1 x_1.2 = l_blk x_2.1 x_2.2 then x x_1 * l_T m x_1.1 x_1.2 x_2.1 x_2.2 * x x_2 else 0) + l_eps / 2 * (↑(#PP) * ∑ x_1 ∈ PP, x x_1 ^ 2 + ↑(#PP) * ∑ x_1 ∈ PP, x x_1 ^ 2) = (∑ x_1 ∈ PP, ∑ x_2 ∈ PP, if l_blk x_1.1 x_1.2 = l_blk x_2.1 x_2.2 then x x_1 * l_T m x_1.1 x_1.2 x_2.1 x_2.2 * x x_2 else 0) + l_eps * ↑(#PP) * ∑ x_1 ∈ PP, x x_1 ^ 2 -/ ring
    _ = _ := by
        rw [blk_sum h]; refine sum_congr rfl fun b hb => sum_congr rfl fun i hi => ?_
        --> b : ℕ;  hb : b ∈ range 8;  i : ℕ;  hi : i ∈ range (l_n b)
        --> ⊢ (∑ b_1 ∈ PP, if l_blk (l_P b i, l_Q b i).1 (l_P b i, l_Q b i).2 = l_blk b_1.1 b_1.2 then x (l_P b i, l_Q b i) * l_T m (l_P b i, l_Q b i).1 (l_P b i, l_Q b i).2 b_1.1 b_1.2 * x b_1 else 0) + l_eps * ↑(#PP) * x (l_P b i, l_Q b i) ^ 2 = ∑ j ∈ range (l_n b), (fun i => x (l_P b i, l_Q b i)) i * (fun i j => l_M m b j i) i j * (fun i => x (l_P b i, l_Q b i)) j
        have k (b) (hb : b ∈ range 8) (i) (hi : i ∈ range (l_n b)) := (h.2.1 b (mem_range.1 hb) i (mem_range.1 hi)).2.2.1
        --> k : ∀ b ∈ range 8, ∀ i ∈ range (l_n b), l_blk (l_P b i) (l_Q b i) = b
        rw [blk_sum h, sum_eq_single_of_mem b hb fun c hc n => sum_eq_zero fun j hj => by simp [k b hb i hi, k c hc j hj, n.symm],
          ← sum_ite_eq_of_mem _ i (fun _ => l_eps * _ * _) hi, ← sum_add_distrib]
        --> ⊢ ∑ x_1 ∈ range (l_n b), ((if … = l_blk (l_P b x_1, l_Q b x_1).1 (l_P b x_1, l_Q b x_1).2 then x (l_P b i, l_Q b i) * l_T m (l_P b i, l_Q b i).1 (l_P b i, l_Q b i).2 (l_P b x_1, l_Q b x_1).1 (l_P b x_1, l_Q b x_1).2 * x (l_P b x_1, l_Q b x_1) else 0) + if i = x_1 then … else 0) = …
        refine sum_congr rfl fun j hj => ?_
        --> j : ℕ;  hj : j ∈ range (l_n b)
        --> ⊢ ((if … = l_blk (l_P b j, l_Q b j).1 (l_P b j, l_Q b j).2 then x (l_P b i, l_Q b i) * l_T m (l_P b i, l_Q b i).1 (l_P b i, l_Q b i).2 (l_P b j, l_Q b j).1 (l_P b j, l_Q b j).2 * x (l_P b j, l_Q b j) else 0) + if i = j then … else 0) = …
        simp only [k b hb i hi, k b hb j hj, l_M, mem_range.1 hi, mem_range.1 hj, and_self, if_true, PP, card_product, card_range]
        --> ⊢ (x (l_P b i, l_Q b i) * l_T m (l_P b i) (l_Q b i) (l_P b j) (l_Q b j) * x (l_P b j, l_Q b j) + if i = j then l_eps * ↑(p_M * p_M) * x (l_P b i, l_Q b i) ^ 2 else 0) = x (l_P b i, l_Q b i) * (l_T m (l_P b i) (l_Q b i) (l_P b j) (l_Q b j) + if i = j then l_eps * ↑(p_M * p_M) else 0) * x (l_P b j, l_Q b j)
        split_ifs with c
        --> c : i = j  ⊢ … + … = x (l_P b i, l_Q b i) * (… + l_eps * ↑(p_M * p_M)) * x (l_P b j, l_Q b j)
        · subst c; /-> hj : i ∈ range (l_n b)  ⊢ x (l_P b i, l_Q b i) * l_T m (l_P b i) (l_Q b i) (l_P b i) (l_Q b i) * x (l_P b i, l_Q b i) + … = x (l_P b i, l_Q b i) * (l_T m (l_P b i) (l_Q b i) (l_P b i) (l_Q b i) + l_eps * ↑(p_M * p_M)) * x (l_P b i, l_Q b i) -/ ring
        --> c : ¬i = j  ⊢ … + 0 = x (l_P b i, l_Q b i) * (… + 0) * x (l_P b j, l_Q b j)
        · ring
theorem inv_le {n} {w Y : ℕ → ℕ → ℝ} {e : ℝ} (he : 0 < e)
    (h : psd n fun i j => w i j - ∑ k ∈ range n, (∑ l ∈ range n, w i l * Y l k) * w j k - if i = j then e else 0) (x : ℕ → ℝ) :
    ∃ c : ℕ → ℝ, quad n Y x ≤ 2 * ∑ i ∈ range n, c i * x i - quad n (fun i j => w j i) c := by
  let em : (Fin n → ℝ) → ℕ → ℝ := fun c i => if h : i < n then c ⟨i, h⟩ else 0
  let F := Matrix.vecMulLinear (Matrix.of fun i j : Fin n => w i j)
  have key (c) (x : ℕ → ℝ) (hx : ∀ j < n, ∑ i ∈ range n, c i * w i j = x j) :
      quad n Y x + e * ∑ i ∈ range n, c i ^ 2 ≤ 2 * ∑ i ∈ range n, c i * x i - quad n (fun i j => w j i) c ∧
      quad n (fun i j => w j i) c = ∑ i ∈ range n, c i * x i := by
    have a := quad_le h c
    --> a : quad n (fun i j => if i = j then e else 0) c ≤ quad n (fun i j => w i j - ∑ k ∈ range n, (∑ l ∈ range n, w i l * Y l k) * w j k) c
    rw [quad_sub, quad_diagonal, ← mul_sum] at a
    --> a : e * ∑ i ∈ range n, c i ^ 2 ≤ quad n w c - quad n (fun i j => …) c
    have b : quad n w c = quad n (fun i j => w j i) c := sum_comm.trans (sum_congr rfl fun _ _ => sum_congr rfl fun _ _ => by ring)
    have d : quad n (fun i j => w j i) c = ∑ i ∈ range n, c i * x i := sum_congr rfl fun j hj => by
      --> j : ℕ;  hj : j ∈ range n  ⊢ ∑ j_1 ∈ range n, c j * (fun i j => w j i) j j_1 * c j_1 = c j * x j
      rw [← hx j (mem_range.1 hj), mul_sum]; /-> ⊢ ∑ j_1 ∈ range n, c j * (fun i j => w j i) j j_1 * c j_1 = ∑ i ∈ range n, c j * (c i * w i j) -/ exact sum_congr rfl fun _ _ => by ring
    have f : quad n Y x = quad n (fun i j => ∑ k ∈ range n, (∑ l ∈ range n, w i l * Y l k) * w j k) c := by
      refine Eq.trans ?_ ((quad_conj (n := n) (A := Y) (range n) w c).trans ?_)
      --> ⊢ quad n Y x = quad n Y fun i => ∑ a ∈ range n, c a * w a i
      · exact sum_congr rfl fun i hi => sum_congr rfl fun j hj => by simp only [hx i (mem_range.1 hi), hx j (mem_range.1 hj)]
      --> ⊢ ∑ a ∈ range n, ∑ b ∈ range n, (c a * ∑ i ∈ range n, ∑ j ∈ range n, w a i * Y i j * w b j) * c b = …
      · exact sum_congr rfl fun i hi => sum_congr rfl fun j hj => by rw [sum_comm]; /-> i : ℕ;  hi : i ∈ range n;  j : ℕ;  hj : j ∈ range n  ⊢ (c i * ∑ y ∈ range n, ∑ x ∈ range n, w i x * Y x y * w j y) * c j = c i * … i j * c j -/ simp only [sum_mul]
    exact ⟨by linarith, d⟩
  have ap (c j) (hj : j < n) : ∑ i ∈ range n, em c i * w i j = F c ⟨j, hj⟩ := by simp [sum_range, em, F, Matrix.vecMul, dotProduct]
  obtain ⟨c, hc⟩ := LinearMap.surjective_of_injective ((injective_iff_map_eq_zero F).2 fun t ht => by
    --> t : Fin n → ℝ;  ht : F t = 0  ⊢ t = 0
    obtain ⟨a, b⟩ := key (em t) 0 fun j hj => by rw [ap t j hj, ht]; /-> j : ℕ;  hj : j < n  ⊢ 0 ⟨j, hj⟩ = 0 j -/ rfl
    --> a : quad n Y 0 + e * ∑ i ∈ range n, em t i ^ 2 ≤ 2 * ∑ i ∈ range n, em t i * 0 i - quad n (fun i j => w j i) (em t)
    --> b : quad n (fun i j => w j i) (em t) = ∑ i ∈ range n, em t i * 0 i
    rw [b] at a; simp [quad, sum_range, em] at a
    --> a : e * ∑ x, t x ^ 2 ≤ 0
    ext k; simpa using (single_le_sum (fun k _ => sq_nonneg (t k)) (mem_univ k)).trans (nonpos_of_mul_nonpos_right a he)) fun i => x i
  --> c : Fin n → ℝ;  hc : F c = fun i => x ↑i
  exact ⟨em c, (le_add_of_nonneg_right (by positivity)).trans (key _ x fun j hj => by rw [ap c j hj, hc]).1⟩
theorem psd_sym {n A B} (h : psd n A) (e : ∀ i < n, ∀ j < n, A i j + A j i = B i j + B j i) : psd n B := by
  intro x
  have a : 0 ≤ quad n (fun i j => B i j + B j i) x := psd_congr (psd_add h (psd_transpose h)) e x
  have b : quad n B x = quad n (fun i j => B j i) x := sum_comm.trans (sum_congr rfl fun _ _ => sum_congr rfl fun _ _ => by ring)
  rw [quad_add] at a; change 0 ≤ quad n B x; linarith
theorem lY_eq (b) {i j} (hi : i < l_n b) : ∑ k ∈ range (l_n b), l_Y b i k * l_M 0 b j k =
    ∑ k ∈ range (l_n b), (∑ l ∈ range (l_n b), l_M 0 b i l * l_M 1 b k l) * l_M 0 b j k +
    ∑ k ∈ range (l_n b), (∑ l ∈ range (l_n b), l_M 0 b j l * l_M 1 b k l) * l_M 0 b i k := by
  simp only [sum_mul]; conv_rhs => arg 2; rw [sum_comm]
  --> ⊢ … = ∑ x ∈ range (l_n b), ∑ i_1 ∈ range (l_n b), l_M 0 b i i_1 * l_M 1 b x i_1 * l_M 0 b j x + ∑ y ∈ range (l_n b), ∑ x ∈ range (l_n b), l_M 0 b j y * l_M 1 b x y * l_M 0 b i x
  simp only [← sum_add_distrib]
  --> ⊢ … = ∑ x ∈ range (l_n b), ∑ x_1 ∈ range (l_n b), (l_M 0 b i x_1 * l_M 1 b x x_1 * l_M 0 b j x + l_M 0 b j x * l_M 1 b x_1 x * l_M 0 b i x_1)
  refine sum_congr rfl fun k hk => ?_
  --> k : ℕ;  hk : k ∈ range (l_n b)
  --> ⊢ l_Y b i k * l_M 0 b j k = ∑ x ∈ range (l_n b), (l_M 0 b i x * l_M 1 b k x * l_M 0 b j k + l_M 0 b j k * l_M 1 b x k * l_M 0 b i x)
  rw [l_Y, if_pos ⟨hi, mem_range.1 hk⟩, sum_mul]
  --> ⊢ ∑ i_1 ∈ range (l_n b), l_M 0 b i i_1 * l_Ms b k i_1 * l_M 0 b j k = …
  exact sum_congr rfl fun _ _ => by rw [l_Ms]; /-> x✝ : x✝¹ ∈ range (l_n b)  ⊢ l_M 0 b i x✝¹ * (l_M 1 b k x✝¹ + l_M 1 b x✝¹ k) * l_M 0 b j k = l_M 0 b i x✝¹ * l_M 1 b k x✝¹ * l_M 0 b j k + l_M 0 b j k * l_M 1 b x✝¹ k * l_M 0 b i x✝¹ -/ ring
theorem pair_le (hp : Pair.Facts) (h : Low.Facts) (u : O2) : qd PP (fun a b => l_K 1 a.1 a.2 b.1 b.2) (fun a => Sf (ee a) u) ≤
    (∫ x, vs ‖x 0 - x 1‖ * ev u x ^ 2) + ∑ I ∈ range 3, Sf (RR I) u ^ 2 / p_kap I := by
  have k (b) (hb : b < 8) := inv_le (n := l_n b) (w := l_M 0 b) (Y := fun i j => l_M 1 b j i) (e := l_eps) (by norm_num [l_eps])
    (psd_sym (h.2.2.2.1 b hb) fun i hi j hj => by
      --> b : ℕ;  hb : b < 8;  i : ℕ;  hi : i < l_n b;  j : ℕ;  hj : j < l_n b  ⊢ (long)
      beta_reduce; rw [lY_eq b hi, lY_eq b hj]
      rcases lt_trichotomy i j with c | rfl | c
      --> c : i < j  ⊢ (long)
      · simp only [c, c.not_gt, c.ne, c.ne', if_true, if_false]; ring
      --> hj : i < l_n b  ⊢ (long)
      · simp only [lt_irrefl, if_true, if_false]; ring
      --> c : j < i  ⊢ (long)
      · simp only [c, c.not_gt, c.ne, c.ne', if_true, if_false]; ring)
    fun i => TT (fun a => Sf (ee a) u) (l_P b i, l_Q b i)
  --> k : ∀ b < 8, ∃ c, (quad (l_n b) (fun i j => l_M 1 b j i) fun i => TT (fun a => (Sf (ee a)) u) (l_P b i, l_Q b i)) ≤ 2 * ∑ i ∈ range (l_n b), c i * TT (fun a => (Sf (ee a)) u) (l_P b i, l_Q b i) - quad (l_n b) (fun i j => l_M 0 b j i) c
  choose! c hc using k
  --> c : ℕ → ℕ → ℝ
  --> hc : ∀ b < 8, (quad (l_n b) (fun i j => l_M 1 b j i) fun i => TT (fun a => (Sf (ee a)) u) (l_P b i, l_Q b i)) ≤ 2 * ∑ i ∈ range (l_n b), c b i * TT (fun a => (Sf (ee a)) u) (l_P b i, l_Q b i) - quad (l_n b) (fun i j => l_M 0 b j i) (c b)
  let d (a : ℕ × ℕ) := c (l_blk a.1 a.2) (l_pos a.1 a.2)
  refine le_trans ?_ (pair_dual hp u (TT d))
  --> ⊢ … ≤ 2 * ∑ a ∈ PP, TT d a * (Sf (ee a)) u - qd PP (fun a b => p_W a.1 a.2 b.1 b.2) (TT d)
  have q := (qd_TT 0 d).trans_le (blk_le h two_pos d)
  --> q : qd PP (fun a b => l_K 0 a.1 a.2 b.1 b.2) (TT d) ≤ ∑ b ∈ range 8, quad (l_n b) (fun i j => l_M 0 b j i) fun i => d (l_P b i, l_Q b i)
  refine le_trans ?_ (sub_le_sub_left q _)
  --> ⊢ … ≤ … - ∑ b ∈ range 8, quad (l_n b) (fun i j => l_M 0 b j i) fun i => d (l_P b i, l_Q b i)
  conv_lhs => rw [← TT_TT fun a => Sf (ee a) u, qd_TT]
  --> ⊢ qd PP (fun a b => l_T 1 a.1 a.2 b.1 b.2) (TT fun a => (Sf (ee a)) u) ≤ …
  refine (blk_le h one_lt_two _).trans ?_
  --> ⊢ (∑ b ∈ range 8, quad (l_n b) (fun i j => l_M 1 b j i) fun i => TT (fun a => (Sf (ee a)) u) (l_P b i, l_Q b i)) ≤ …
  rw [TT_adj, blk_sum h, mul_sum, ← sum_sub_distrib]
  --> ⊢ … ≤ ∑ x ∈ range 8, (2 * ∑ i ∈ range (l_n x), d (l_P x i, l_Q x i) * TT (fun a => (Sf (ee a)) u) (l_P x i, l_Q x i) - quad (l_n x) (fun i j => l_M 0 x j i) fun i => d (l_P x i, l_Q x i))
  refine sum_le_sum fun b hb => (hc b (mem_range.1 hb)).trans_eq ?_
  --> b : ℕ;  hb : b ∈ range 8
  --> ⊢ 2 * ∑ i ∈ range (l_n b), c b i * … - quad (l_n b) (fun i j => l_M 0 b j i) (c b) = 2 * ∑ i ∈ range (l_n b), d (l_P b i, l_Q b i) * TT (fun a => (Sf (ee a)) u) (l_P b i, l_Q b i) - quad (l_n b) (fun i j => l_M 0 b j i) fun i => d (l_P b i, l_Q b i)
  have e (i) (hi : i ∈ range (l_n b)) : d (l_P b i, l_Q b i) = c b i := by
    obtain ⟨-, -, x, y⟩ := h.2.1 b (mem_range.1 hb) i (mem_range.1 hi); /-> x : l_blk (l_P b i) (l_Q b i) = b;  y : l_pos (l_P b i) (l_Q b i) = i -/ simp only [d, x, y]
  simp +contextual only [quad, e]
theorem lSf (i j) : Sf (fn i) (fn j) = l_Sf i j := by simp only [fn, bsum, Sf_pr]; /-> ⊢ ∑ x ∈ range (b_fn i), b_fc i x * ∑ x_1 ∈ range (b_fn j), b_fc j x_1 * b_S (b_fi i x) (b_fi j x_1) = l_Sf i j -/ rfl
theorem lSo (i p) : Sf (fn i) (orb p) = l_So i p := by simp only [orb_eq, rsum, lSf]; /-> ⊢ ∑ x ∈ range (p_n p), p_C p x * l_Sf i (p_f (p_J p x)) = l_So i p -/ rfl
theorem lS (p q) : Sf (orb p) (orb q) = l_S p q := by rw [orb_eq p]; simp only [lsum, lSo]; /-> ⊢ ∑ x ∈ range (p_n p), p_C p x * l_So (p_f (p_J p x)) q = l_S p q -/ rfl
theorem lSj (I k l) : Sf (jj I k) (jj I l) = l_Sj I k l := by
  rw [jj.eq_1 I l, map_add, Sf_comm _ (fn _), pj, rsum]
  --> ⊢ (Sf (fn (p_gi I l))) (jj I k) + ∑ i ∈ range p_M, p_pi I l i * (Sf (jj I k)) (orb i) = l_Sj I k l
  simp only [jj, pj, map_add, LinearMap.add_apply, lsum, rsum, lSf, lSo, lS]; /-> ⊢ l_Sf (p_gi I l) (p_gi I k) + ∑ x ∈ range p_M, p_pi I k x * l_So (p_gi I l) x + ∑ x ∈ range p_M, p_pi I l x * (l_So (p_gi I k) x + ∑ x_1 ∈ range p_M, p_pi I k x_1 * l_S x_1 x) = l_Sj I k l -/ rfl
def de (s : ℕ) (f : O) := Fock.destroy s (ev f)
theorem rp (f : O) : Rapid (ev f) := (trial_ev f).rapid
def AA (I s : ℕ) (P : Fock) : ℝ := ∑ k ∈ range (p_gn I), ∑ l ∈ range (p_gn I), l_A I k l * inner ℝ (de s (uu I k) P) (de s (uu I l) P)
def ZZ (I s t : ℕ) (P : Fock) : Fock := ∑ k ∈ range (p_gn I), p_gc I k • de t (jj I k) (de s (hh I k) P)
theorem ZZ_le (h : Low.Facts) {I} (hI : I < 3) (s t P x) : 2 * inner ℝ x (ZZ I s t P) ≤ AA I s P + 2 * p_kap I * inner ℝ x x := by
  obtain ⟨a, b, c⟩ := h.2.2.2.2.2.1 I hI
  --> a : psd (p_gn I) fun k l => l_B I l k
  --> b : ∑ k ∈ range (p_gn I), ∑ l ∈ range (p_gn I), l_B I k l * l_Sj I k l ≤ 2 * p_kap I
  --> c : psd (p_gn I + p_gn I) fun k l => if k < p_gn I then if l < p_gn I then l_A I k l else 0 else if l < p_gn I then if k - p_gn I = l then -2 * p_gc I l else 0 else l_B I (k - p_gn I) (l - p_gn I)
  have c := Fock.sum_inner_nonneg c fun k => if k < p_gn I then de s (hh I k) P else Fock.create t (ev (jj I (k - p_gn I))) x
  --> c : 0 ≤ ∑ i ∈ range (p_gn I + p_gn I), ∑ j ∈ range (p_gn I + p_gn I), (if i < p_gn I then if j < p_gn I then l_A I i j else 0 else if j < p_gn I then if i - p_gn I = j then -2 * p_gc I j else 0 else l_B I (i - p_gn I) (j - p_gn I)) * inner ℝ (if i < p_gn I then (de s (hh I i)) P else (Fock.create t (ev (jj I (i - p_gn I)))) x) (if j < p_gn I then (de s (hh I j)) P else (Fock.create t (ev (jj I (j - p_gn I)))) x)
  have a := Fock.sum_inner_nonneg a fun k => de t (jj I k) x
  --> a : 0 ≤ ∑ i ∈ range (p_gn I), ∑ j ∈ range (p_gn I), l_B I j i * inner ℝ ((de t (jj I i)) x) ((de t (jj I j)) x)
  rw [sum_comm] at a
  --> a : 0 ≤ ∑ y ∈ range (p_gn I), ∑ x_1 ∈ range (p_gn I), l_B I y x_1 * inner ℝ ((de t (jj I x_1)) x) ((de t (jj I y)) x)
  have e (k l) : inner ℝ (Fock.create t (ev (jj I k)) x) (Fock.create t (ev (jj I l)) x) = l_Sj I k l * inner ℝ x x - inner ℝ (de t (jj I l) x) (de t (jj I k) x) := by
    rw [Fock.inner_create, Fock.destroy_create _ _ _ (rp _) (rp _), if_pos rfl, ← Sf_ap, lSj, inner_sub_right, real_inner_smul_right,
      real_inner_comm (Fock.create t _ _) x, Fock.inner_create, real_inner_comm (de t (jj I k) x)]; /-> ⊢ l_Sj I k l * inner ℝ x x - inner ℝ ((Fock.destroy t (ev (jj I k))) x) ((Fock.destroy t (ev (jj I l))) x) = l_Sj I k l * inner ℝ x x - inner ℝ ((de t (jj I k)) x) ((de t (jj I l)) x) -/ rfl
  have lt (k) (hk : k ∈ range (p_gn I)) : k < p_gn I := mem_range.1 hk
  simp only [sum_range_add, Nat.not_lt.2 (Nat.le_add_right _ _), if_false, Nat.add_sub_cancel_left, e] at c
  simp +contextual only [lt, if_true, zero_mul, sum_const_zero, add_zero, ite_mul, sum_ite_eq, sum_add_distrib, mul_sub, sum_sub_distrib, Fock.inner_create, mul_assoc, ← mul_sum] at c
  have b := mul_le_mul_of_nonneg_right b (real_inner_self_nonneg (x := x))
  --> b : (∑ k ∈ range (p_gn I), ∑ l ∈ range (p_gn I), l_B I k l * l_Sj I k l) * inner ℝ x x ≤ 2 * p_kap I * inner ℝ x x
  simp only [sum_mul, mul_assoc] at b
  --> b : ∑ x_1 ∈ range (p_gn I), ∑ x_2 ∈ range (p_gn I), l_B I x_1 x_2 * (l_Sj I x_1 x_2 * inner ℝ x x) ≤ 2 * (p_kap I * inner ℝ x x)
  simp only [AA, uu, if_neg hI.ne, ZZ, inner_sum, real_inner_smul_right, de] at a c ⊢
  --> a : 0 ≤ ∑ y ∈ range (p_gn I), ∑ x_1 ∈ range (p_gn I), l_B I y x_1 * inner ℝ ((Fock.destroy t (ev (jj I x_1))) x) ((Fock.destroy t (ev (jj I y))) x)
  --> ⊢ 2 * ∑ x_1 ∈ range (p_gn I), p_gc I x_1 * inner ℝ x ((Fock.destroy t (ev (jj I x_1))) ((Fock.destroy s (ev (hh I x_1))) P)) ≤ ∑ x ∈ range (p_gn I), ∑ x_1 ∈ range (p_gn I), l_A I x x_1 * inner ℝ ((Fock.destroy s (ev (hh I x))) P) ((Fock.destroy s (ev (hh I x_1))) P) + 2 * p_kap I * inner ℝ x x
  linarith
def RV (I s t : ℕ) (P : Fock) : Fock := (1 / 2 : ℝ) • (ZZ I s t P - ZZ I t s P)
theorem RV_le (h : Low.Facts) {I} (hI : I < 3) (hk : 0 < p_kap I) (s t P) : inner ℝ (RV I s t P) (RV I s t P) / p_kap I ≤ AA I s P + AA I t P := by
  have a := ZZ_le h hI s t P ((1 / (2 * p_kap I)) • RV I s t P)
  --> a : 2 * inner ℝ ((1 / (2 * p_kap I)) • RV I s t P) (ZZ I s t P) ≤ AA I s P + 2 * p_kap I * inner ℝ ((1 / (2 * p_kap I)) • RV I s t P) ((1 / (2 * p_kap I)) • RV I s t P)
  have b := ZZ_le h hI t s P (-(1 / (2 * p_kap I)) • RV I s t P)
  --> b : 2 * inner ℝ (-(1 / (2 * p_kap I)) • RV I s t P) (ZZ I t s P) ≤ AA I t P + 2 * p_kap I * inner ℝ (-(1 / (2 * p_kap I)) • RV I s t P) (-(1 / (2 * p_kap I)) • RV I s t P)
  have e (x) : inner ℝ x (ZZ I s t P) = 2 * inner ℝ x (RV I s t P) + inner ℝ x (ZZ I t s P) := by
    rw [RV, real_inner_smul_right, inner_sub_right]; /-> ⊢ inner ℝ x (ZZ I s t P) = 2 * (1 / 2 * (inner ℝ x (ZZ I s t P) - inner ℝ x (ZZ I t s P))) + inner ℝ x (ZZ I t s P) -/ ring
  simp only [e, real_inner_smul_left, real_inner_smul_right] at a b
  --> a : 2 * (2 * (1 / (2 * p_kap I) * inner ℝ (RV I s t P) (RV I s t P)) + 1 / (2 * p_kap I) * inner ℝ (RV I s t P) (ZZ I t s P)) ≤ AA I s P + 2 * p_kap I * (1 / (2 * p_kap I) * (1 / (2 * p_kap I) * inner ℝ (RV I s t P) (RV I s t P)))
  --> b : 2 * (-(1 / (2 * p_kap I)) * inner ℝ (RV I s t P) (ZZ I t s P)) ≤ AA I t P + 2 * p_kap I * (-(1 / (2 * p_kap I)) * (-(1 / (2 * p_kap I)) * inner ℝ (RV I s t P) (RV I s t P)))
  linear_combination (norm := (apply le_of_eq; field_simp; ring)) a + b
variable {ψ : Config 6 → ℝ}
theorem pair_lift (hp : Pair.Facts) (h : Low.Facts) (hP : Pauli 3 ψ) (hψ : Test ψ) (s t) :
    S4 (fun p q r u => l_K 1 p q r u * spinRdm₂ 3 ψ s t (ev (orb p)) (ev (orb q)) (ev (orb r)) (ev (orb u))) -
    ∑ I ∈ range 3, inner ℝ (RV I s t (Fock.embed 3 ψ)) (RV I s t (Fock.embed 3 ψ)) / p_kap I ≤
    ∑ i with spin 3 i = s, ∑ j with spin 3 j = t ∧ j ≠ i, ∫ x, vs ‖x i - x j‖ * ψ x ^ 2 := by
  let J (I) : Finset (ℕ × Bool) := range (p_gn I) ×ˢ univ
  let ι := (ℕ × ℕ) ⊕ (Σ _ : ℕ, ℕ × Bool)
  let S : Finset ι := PP.disjSum ((range 3).sigma J)
  let f : ι → O := Sum.elim (fun a => orb a.1) fun a => if a.2.2 then hh a.1 a.2.1 else jj a.1 a.2.1
  let g : ι → O := Sum.elim (fun a => orb a.2) fun a => if a.2.2 then jj a.1 a.2.1 else hh a.1 a.2.1
  let M : ι → ι → ℝ := Sum.elim (fun a => Sum.elim (fun b => l_K 1 a.1 a.2 b.1 b.2) 0) fun a => Sum.elim 0 fun b =>
    if a.1 = b.1 then -(p_gc a.1 a.2.1 / 2 * (p_gc b.1 b.2.1 / 2) / p_kap a.1) else 0
  have E (G : ι → ι → ℝ) : ∑ a ∈ S, ∑ b ∈ S, M a b * G a b = ∑ a ∈ PP, ∑ b ∈ PP, l_K 1 a.1 a.2 b.1 b.2 * G (.inl a) (.inl b) -
      ∑ I ∈ range 3, qd (J I) (fun a b => G (.inr ⟨I, a⟩) (.inr ⟨I, b⟩)) (fun a => p_gc I a.1 / 2) / p_kap I := by
    simp only [S, ι, sum_disjSum, M, Sum.elim_inl, Sum.elim_inr, Pi.zero_apply, zero_mul, sum_const_zero, add_zero, zero_add, sum_sigma, sub_eq_add_neg, qd, sum_div, ← sum_neg_distrib]
    congr 1; refine sum_congr rfl fun I hI => sum_congr rfl fun a _ => ?_
    --> I : ℕ;  hI : I ∈ range 3;  a : ℕ × Bool;  x✝ : a ∈ J I
    --> ⊢ ∑ x ∈ range 3, ∑ x_1 ∈ J x, (if I = x then -(p_gc I a.1 / 2 * (p_gc x x_1.1 / 2) / p_kap I) else 0) * G (Sum.inr ⟨I, a⟩) (Sum.inr ⟨x, x_1⟩) = ∑ x ∈ J I, -(p_gc I a.1 / 2 * G (Sum.inr ⟨I, a⟩) (Sum.inr ⟨I, x⟩) * (p_gc I x.1 / 2) / p_kap I)
    rw [sum_eq_single_of_mem I hI fun c _ n => by simp [n.symm]]
    --> ⊢ ∑ x ∈ J I, (if I = I then -(p_gc I a.1 / 2 * (p_gc I x.1 / 2) / p_kap I) else 0) * G (Sum.inr ⟨I, a⟩) (Sum.inr ⟨I, x⟩) = …
    exact sum_congr rfl fun _ _ => by rw [if_pos rfl]; /-> x✝ : x✝¹ ∈ J I  ⊢ -(p_gc I a.1 / 2 * (p_gc I x✝¹.1 / 2) / p_kap I) * G (Sum.inr ⟨I, a⟩) (Sum.inr ⟨I, x✝¹⟩) = -(p_gc I a.1 / 2 * G (Sum.inr ⟨I, a⟩) (Sum.inr ⟨I, x✝¹⟩) * (p_gc I x✝¹.1 / 2) / p_kap I) -/ ring
  refine le_of_eq_of_le ?_ (lift_pairs (I := S) (M := M) (f := fun a => ev (f a)) (g := fun a => ev (g a)) s t hP hψ (vs_w hp.1.2.1 (n := 2) 0 1) (fun _ _ => ⟨rp _, rp _⟩) fun u hu _ => ?_)
  --> ⊢ … = ∑ a ∈ S, ∑ b ∈ S, M a b * spinRdm₂ 3 ψ s t (ev (f a)) (ev (g a)) (ev (f b)) (ev (g b))
  · rw [E]; congr 1
    --> ⊢ … = ∑ a ∈ PP, ∑ b ∈ PP, l_K 1 a.1 a.2 b.1 b.2 * spinRdm₂ 3 ψ s t (ev (f (Sum.inl a))) (ev (g (Sum.inl a))) (ev (f (Sum.inl b))) (ev (g (Sum.inl b)))
    · simp only [PP, sum_product]; /-> ⊢ … = ∑ x ∈ range p_M, ∑ x_1 ∈ range p_M, ∑ x_2 ∈ range p_M, ∑ x_3 ∈ range p_M, l_K 1 x x_1 x_2 x_3 * spinRdm₂ 3 ψ s t (ev (f (Sum.inl (x, x_1)))) (ev (g (Sum.inl (x, x_1)))) (ev (f (Sum.inl (x_2, x_3)))) (ev (g (Sum.inl (x_2, x_3)))) -/ rfl
    --> ⊢ … = ∑ I ∈ range 3, (qd (J I) (fun a b => spinRdm₂ 3 ψ s t (ev (f (Sum.inr ⟨I, a⟩))) (ev (g (Sum.inr ⟨I, a⟩))) (ev (f (Sum.inr ⟨I, b⟩))) (ev (g (Sum.inr ⟨I, b⟩)))) fun a => p_gc I a.1 / 2) / p_kap I
    refine sum_congr rfl fun I _ => congrArg (· / _) ?_
    --> I : ℕ;  x✝ : I ∈ range 3  ⊢ … = qd (J I) … fun a => p_gc I a.1 / 2
    simp only [← Fock.inner_destroy₂ s t hP hψ.trial.rapid (rp _) (rp _) (rp _) (rp _)]
    --> ⊢ … = qd (J I) (fun a b => inner ℝ ((Fock.destroy t (ev (g (Sum.inr ⟨I, a⟩)))) ((Fock.destroy s (ev (f (Sum.inr ⟨I, a⟩)))) (Fock.embed 3 ψ))) ((Fock.destroy t (ev (g (Sum.inr ⟨I, b⟩)))) ((Fock.destroy s (ev (f (Sum.inr ⟨I, b⟩)))) (Fock.embed 3 ψ)))) fun a => p_gc I a.1 / 2
    rw [gram]; refine congrArg (fun v : Fock => inner ℝ v v) ?_
    --> ⊢ RV I s t (Fock.embed 3 ψ) = ∑ a ∈ J I, (p_gc I a.1 / 2) • … …
    simp only [RV, ZZ, J, sum_product, ← sum_sub_distrib, smul_sum]
    --> ⊢ ∑ x ∈ range (p_gn I), (1 / 2) • (p_gc I x • (de t (jj I x)) ((de s (hh I x)) (Fock.embed 3 ψ)) - p_gc I x • (de s (jj I x)) ((de t (hh I x)) (Fock.embed 3 ψ))) = ∑ x ∈ range (p_gn I), ∑ x_1, (p_gc I x / 2) • (Fock.destroy t (ev (g (Sum.inr ⟨I, (x, x_1)⟩)))) ((Fock.destroy s (ev (f (Sum.inr ⟨I, (x, x_1)⟩)))) (Fock.embed 3 ψ))
    refine sum_congr rfl fun k _ => ?_
    --> k : ℕ;  x✝ : k ∈ range (p_gn I)
    --> ⊢ (1 / 2) • (p_gc I k • (de t (jj I k)) ((de s (hh I k)) (Fock.embed 3 ψ)) - p_gc I k • (de s (jj I k)) ((de t (hh I k)) (Fock.embed 3 ψ))) = ∑ x, (p_gc I k / 2) • (Fock.destroy t (ev (g (Sum.inr ⟨I, (k, x)⟩)))) ((Fock.destroy s (ev (f (Sum.inr ⟨I, (k, x)⟩)))) (Fock.embed 3 ψ))
    simp [f, g, de, Fock.destroy_destroy s t (f := ev (jj I k))]
    --> ⊢ 2⁻¹ • p_gc I k • (Fock.destroy t (ev (jj I k))) ((Fock.destroy s (ev (hh I k))) (Fock.embed 3 ψ)) + 2⁻¹ • p_gc I k • (Fock.destroy t (ev (hh I k))) ((Fock.destroy s (ev (jj I k))) (Fock.embed 3 ψ)) = (p_gc I k / 2) • (Fock.destroy t (ev (jj I k))) ((Fock.destroy s (ev (hh I k))) (Fock.embed 3 ψ)) + (p_gc I k / 2) • (Fock.destroy t (ev (hh I k))) ((Fock.destroy s (ev (jj I k))) (Fock.embed 3 ψ))
    rw [Fock.destroy_destroy t s (f := ev (hh I k))]; /-> ⊢ … + 2⁻¹ • p_gc I k • -(Fock.destroy s (ev (jj I k))) ((Fock.destroy t (ev (hh I k))) (Fock.embed 3 ψ)) = … + (p_gc I k / 2) • -(Fock.destroy s (ev (jj I k))) ((Fock.destroy t (ev (hh I k))) (Fock.embed 3 ψ)) -/ module
  --> u : (Fin 2 → Space) → ℝ;  hu : Test u;  x✝ : s = t → Pauli 2 u
  --> ⊢ ∑ a ∈ S, ∑ b ∈ S, M a b * ((∫ (y : Fin 2 → Space), ev (f a) (y 0) * ev (g a) (y 1) * u y) * ∫ (y : Fin 2 → Space), ev (f b) (y 0) * ev (g b) (y 1) * u y) ≤ ∫ (y : Config 2), vs ‖y 0 - y 1‖ * u y ^ 2
  · let U : O2 := ⟨u, hu.trial⟩
    have e (a b) : ∫ y : Config 2, ev a (y 0) * ev b (y 1) * u y = Sf (tp a b) U := (Sf_ap (tp a b) U).symm
    rw [E]; simp only [e]
    --> ⊢ ∑ x ∈ PP, ∑ x_1 ∈ PP, l_K 1 x.1 x.2 x_1.1 x_1.2 * ((Sf ((tp (f (Sum.inl x))) (g (Sum.inl x)))) U * (Sf ((tp (f (Sum.inl x_1))) (g (Sum.inl x_1)))) U) - ∑ x ∈ range 3, (qd (J x) (fun a b => (Sf ((tp (f (Sum.inr ⟨x, a⟩))) (g (Sum.inr ⟨x, a⟩)))) U * (Sf ((tp (f (Sum.inr ⟨x, b⟩))) (g (Sum.inr ⟨x, b⟩)))) U) fun a => p_gc x a.1 / 2) / p_kap x ≤ …
    refine le_of_eq_of_le ?_ (sub_le_iff_le_add.2 (pair_le hp h U)); congr 1
    --> ⊢ … = qd PP (fun a b => l_K 1 a.1 a.2 b.1 b.2) fun a => (Sf (ee a)) U
    · exact sum_congr rfl fun _ _ => sum_congr rfl fun _ _ => by simp only [f, g, ee, Sum.elim_inl]; /-> x✝³ : ℕ × ℕ;  x✝² : x✝³ ∈ PP;  x✝¹ : ℕ × ℕ;  x✝ : x✝¹ ∈ PP  ⊢ l_K 1 x✝³.1 x✝³.2 x✝¹.1 x✝¹.2 * ((Sf ((tp (orb x✝³.1)) (orb x✝³.2))) U * (Sf ((tp (orb x✝¹.1)) (orb x✝¹.2))) U) = (Sf ((tp (orb x✝³.1)) (orb x✝³.2))) U * l_K 1 x✝³.1 x✝³.2 x✝¹.1 x✝¹.2 * (Sf ((tp (orb x✝¹.1)) (orb x✝¹.2))) U -/ ring
    --> ⊢ … = ∑ I ∈ range 3, (Sf (RR I)) U ^ 2 / p_kap I
    refine sum_congr rfl fun I hI => congrArg (· / _) ?_
    --> I : ℕ;  hI : I ∈ range 3
    --> ⊢ (qd (J I) (fun a b => (Sf ((tp (f (Sum.inr ⟨I, a⟩))) (g (Sum.inr ⟨I, a⟩)))) U * (Sf ((tp (f (Sum.inr ⟨I, b⟩))) (g (Sum.inr ⟨I, b⟩)))) U) fun a => p_gc I a.1 / 2) = (Sf (RR I)) U ^ 2
    rw [show Sf (RR I) U = ∑ a ∈ J I, p_gc I a.1 / 2 * Sf (tp (f (.inr ⟨I, a⟩)) (g (.inr ⟨I, a⟩))) U by
      rw [RR_eq hp (mem_range.1 hI), lsum]; simp [J, sum_product, f, g, mul_add], sq, sum_mul_sum]
    --> ⊢ … = ∑ i ∈ J I, ∑ j ∈ J I, p_gc I i.1 / 2 * (Sf ((tp (f (Sum.inr ⟨I, i⟩))) (g (Sum.inr ⟨I, i⟩)))) U * (p_gc I j.1 / 2 * (Sf ((tp (f (Sum.inr ⟨I, j⟩))) (g (Sum.inr ⟨I, j⟩)))) U)
    exact sum_congr rfl fun _ _ => sum_congr rfl fun _ _ => by ring
theorem one_lift (hb : 0 < p_b) (h : One.Facts) (hP : Pauli 3 ψ) (hψ : Test ψ) (s) :
    ∑ I ∈ range 4, AA I s (Fock.embed 3 ψ) ≤ ∑ i with spin 3 i = s, ((∫ x, gradSqOf i ψ x) / 2 + ∫ x, v1 (x i) * ψ x ^ 2) := by
  refine le_of_eq_of_le ?_ (lift_spin (e := 0) (t := range o_ny) (M := fun a b => if a = b then -o_sg a else 0) (f := fun a => ev (lam a)) s (by omega) hψ (v1_w hb) (fun _ _ => rp _) fun u hu => ?_)
  --> ⊢ … = (↑(spinCount 6 3 s) * 0 * ∫ (x : Config 6), ψ x ^ 2) - ∑ a ∈ range o_ny, ∑ b ∈ range o_ny, (if a = b then -o_sg a else 0) * spinRdm₁ 3 ψ s (ev (lam a)) (ev (lam b))
  · simp +contextual only [ite_mul, zero_mul, sum_ite_eq, if_true, mul_zero, neg_mul, sum_neg_distrib, zero_sub, neg_neg]
    --> ⊢ ∑ I ∈ range 4, AA I s (Fock.embed 3 ψ) = ∑ x ∈ range o_ny, o_sg x * spinRdm₁ 3 ψ s (ev (lam x)) (ev (lam x))
    have e (n) (f : ℕ → ℝ) : ∑ z ∈ range (o_off n), f z = ∑ I ∈ range n, ∑ z ∈ range (p_gn I), f (o_off I + z) := by
      induction n with
      --> ⊢ ∑ z ∈ range (o_off 0), f z = ∑ I ∈ range 0, ∑ z ∈ range (p_gn I), f (o_off I + z)
      | zero => simp [o_off]
      --> ih : ∑ z ∈ range (o_off n), f z = ∑ I ∈ range n, ∑ z ∈ range (p_gn I), f (o_off I + z)
      --> ⊢ ∑ z ∈ range (o_off (n + 1)), f z = ∑ I ∈ range (n + 1), ∑ z ∈ range (p_gn I), f (o_off I + z)
      | succ n ih => rw [sum_range_succ, ← ih, ← sum_range_add, o_off, sum_range_succ]; /-> ⊢ ∑ z ∈ range (∑ x ∈ range n, p_gn x + p_gn n), f z = ∑ x ∈ range (o_off n + p_gn n), f x -/ rfl
    rw [h.2.2.2.2.1.1, e]; refine sum_congr rfl fun I hI => ?_
    --> I : ℕ;  hI : I ∈ range 4
    --> ⊢ AA I s (Fock.embed 3 ψ) = ∑ z ∈ range (p_gn I), o_sg (o_off I + z) * spinRdm₁ 3 ψ s (ev (lam (o_off I + z))) (ev (lam (o_off I + z)))
    simp only [AA, l_A, sum_mul]; rw [sum_comm_cycle]; refine sum_congr rfl fun z hz => ?_
    --> z : ℕ;  hz : z ∈ range (p_gn I)
    --> ⊢ ∑ x ∈ range (p_gn I), ∑ y ∈ range (p_gn I), o_sg (o_off I + z) * (o_L (o_off I + z) x * o_L (o_off I + z) y) * inner ℝ ((de s (uu I x)) (Fock.embed 3 ψ)) ((de s (uu I y)) (Fock.embed 3 ψ)) = …
    rw [← Fock.inner_destroy₁ s hP hψ.trial.rapid (rp _) (rp _), lam_eq h (mem_range.1 hI) (mem_range.1 hz)]
    --> ⊢ … = o_sg (o_off I + z) * inner ℝ ((Fock.destroy s (ev (∑ k ∈ range (p_gn I), o_L (o_off I + z) k • uu I k))) (Fock.embed 3 ψ)) ((Fock.destroy s (ev (∑ k ∈ range (p_gn I), o_L (o_off I + z) k • uu I k))) (Fock.embed 3 ψ))
    simp only [ev_sum, ev_smul]
    --> ⊢ … = o_sg (o_off I + z) * inner ℝ ((Fock.destroy s fun x => ∑ i ∈ range (p_gn I), o_L (o_off I + z) i * ev (uu I i) x) (Fock.embed 3 ψ)) ((Fock.destroy s fun x => ∑ i ∈ range (p_gn I), o_L (o_off I + z) i * ev (uu I i) x) (Fock.embed 3 ψ))
    rw [Fock.destroy_sum _ _ (fun _ _ => rp _), ← gram]; simp only [qd, mul_sum, de]
    --> ⊢ ∑ x ∈ range (p_gn I), ∑ y ∈ range (p_gn I), … * inner ℝ ((Fock.destroy s (ev (uu I x))) (Fock.embed 3 ψ)) ((Fock.destroy s (ev (uu I y))) (Fock.embed 3 ψ)) = ∑ x ∈ range (p_gn I), ∑ i ∈ range (p_gn I), o_sg (o_off I + z) * (o_L (o_off I + z) x * inner ℝ ((Fock.destroy s (ev (uu I x))) (Fock.embed 3 ψ)) ((Fock.destroy s (ev (uu I i))) (Fock.embed 3 ψ)) * o_L (o_off I + z) i)
    exact sum_congr rfl fun _ _ => sum_congr rfl fun _ _ => by ring
  --> u : Space → ℝ;  hu : Test u
  --> ⊢ 0 * ∫ (y : Space), u y ^ 2 ≤ form₁ v1 u u + ∑ a ∈ range o_ny, ∑ b ∈ range o_ny, (if a = b then -o_sg a else 0) * ((∫ (y : Space), ev (lam a) y * u y) * ∫ (y : Space), ev (lam b) y * u y)
  · simp +contextual only [ite_mul, zero_mul, sum_ite_eq, if_true, neg_mul, sum_neg_distrib, ← sq, ← sub_eq_add_neg, sub_nonneg]
    --> ⊢ ∑ x ∈ range o_ny, o_sg x * (∫ (y : Space), ev (lam x) y * u y) ^ 2 ≤ form₁ v1 u u
    have := one_lam hb h ⟨u, hu.trial⟩
    --> this : ∑ z ∈ range o_ny, o_sg z * (Sf (lam z)) ⟨u, ⋯⟩ ^ 2 ≤ form₁ v1 (ev ⟨u, ⋯⟩) (ev ⟨u, ⋯⟩)
    simp only [Sf_ap] at this; /-> this : ∑ x ∈ range o_ny, o_sg x * (∫ (x_1 : Space), ev (lam x) x_1 * ev ⟨u, ⋯⟩ x_1) ^ 2 ≤ form₁ v1 (ev ⟨u, ⋯⟩) (ev ⟨u, ⋯⟩) -/ exact this
theorem pot_le (hp : Pair.Facts) (x : Config 6) : b_rep - l_C + ∑ i, v1 (x i) + ∑ i, ∑ j ∈ Iio i, vs ‖x i - x j‖ ≤ (molecule 6 3 nuclei).potential x := by
  have hb := hp.1.2.1
  --> hb : 0 < p_b
  have := ((posKernel_gaussian (a := 2 * p_b) (by positivity)).const_mul hp.1.1.le).onsager x (range 4) o_q Rn
  --> this : ∑ i, (∑ a ∈ range 4, o_q a * (p_c * Real.exp (-(2 * p_b) * ‖x i - Rn a‖ ^ 2)) - p_c * Real.exp (-(2 * p_b) * ‖x i - x i‖ ^ 2) / 2) - (∑ a ∈ range 4, ∑ b ∈ range 4, o_q a * (p_c * Real.exp (-(2 * p_b) * ‖Rn a - Rn b‖ ^ 2)) * o_q b) / 2 ≤ ∑ i, ∑ j < i, p_c * Real.exp (-(2 * p_b) * ‖x i - x j‖ ^ 2)
  simp only [molecule, rep_eq, coulomb]
  --> ⊢ … ≤ ∑ i, (∑ j < i, 1 / ‖x i - x j‖ - (List.map (fun n => n.1 / ‖x i - n.2‖) nuclei).sum) + b_rep
  have r (A) : !₂[b_R A 0, b_R A 1, b_R A 2] = Rn A := rfl
  have d (A B) : ‖Rn A - Rn B‖ ^ 2 = _ := vec_d ..
  --> d : ∀ (A B : ℕ), ‖Rn A - Rn B‖ ^ 2 = ∑ k ∈ range 3, (b_R A k - b_R B k) ^ 2
  simp only [nuclei_eq, sum_nucleiOf, r, v1, kv, vs, l_C, o_c1, sub_self, norm_zero, d, sum_sub_distrib, sum_add_distrib, sum_const, card_univ, Fintype.card_fin, nsmul_eq_mul,
    neg_mul (b_Z _), sum_neg_distrib, mul_one_div, mul_comm p_c (o_q _), mul_assoc (o_q _) p_c, neg_div, zero_pow two_ne_zero, mul_zero, Real.exp_zero] at this ⊢
  --> this : ∑ x_1, ∑ a ∈ range 4, o_q a * (p_c * Real.exp (-(2 * p_b) * ‖x x_1 - Rn a‖ ^ 2)) - ↑6 * (p_c * 1 / 2) - (∑ x ∈ range 4, ∑ x_1 ∈ range 4, o_q x * (p_c * Real.exp (-(2 * p_b) * ∑ k ∈ range 3, (b_R x k - b_R x_1 k) ^ 2)) * o_q x_1) / 2 ≤ …
  --> ⊢ (long)
  push_cast at this ⊢; /-> this : … - 6 * (p_c * 1 / 2) - … ≤ …  ⊢ (long) -/ linarith
theorem lower (hp : Pair.Facts) (ho : One.Facts) (h : Low.Facts) : b_rep - l_C - s_0 ≤ quantity := by
  refine (regular_molecule 6 3 nuclei).le_groundEnergy_iff_states.2 fun ψ ⟨sm, cs, hP, n⟩ => ?_
  --> ψ : (Fin 6 → Space) → ℝ;  x✝ : (molecule 6 3 nuclei).IsState ψ;  sm : ContDiff ℝ (↑⊤) ψ
  --> cs : HasCompactSupport ψ;  hP : (molecule 6 3 nuclei).Allowed ψ
  --> n : ∫ (x : Fin 6 → Space), ψ x ^ 2 = 1  ⊢ b_rep - l_C - s_0 ≤ (molecule 6 3 nuclei).energy ψ
  have hψ : Test ψ := ⟨sm, cs⟩
  have hb := hp.1.2.1
  --> hb : 0 < p_b
  have i1 (i : Fin 6) : Integrable fun x : Config 6 => v1 (x i) * ψ x ^ 2 :=
    (Weight.mul_rapid (by unfold v1 kv; fun_prop (disch := positivity)) (by fun_prop)).integrable
  have i2 (i j : Fin 6) : Integrable fun x : Config 6 => vs ‖x i - x j‖ * ψ x ^ 2 := ((vs_w hb i j).mul_rapid (by fun_prop)).integrable
  have i0 : Integrable fun x => (b_rep - l_C) * ψ x ^ 2 := by fun_prop
  have j1 := integrable_finsetSum univ fun i _ => i1 i
  --> j1 : Integrable (fun a => ∑ i, v1 (a i) * ψ a ^ 2) volume
  have j2 (i) := integrable_finsetSum (Iio i) fun j _ => i2 i j
  --> j2 : ∀ (i : Fin 6), Integrable (fun a => ∑ i_1 < i, vs ‖a i - a i_1‖ * ψ a ^ 2) volume
  have j3 := integrable_finsetSum univ fun i _ => j2 i
  --> j3 : Integrable (fun a => ∑ i, ∑ i_1 < i, vs ‖a i - a i_1‖ * ψ a ^ 2) volume
  have W := (regular_molecule 6 3 nuclei).weight
  --> W : Weight (molecule 6 3 nuclei).potential
  have P := integral_mono (g := fun x => (molecule 6 3 nuclei).potential x * ψ x ^ 2) ((i0.fun_add j1).fun_add j3) (W.mul_rapid (by fun_prop)).integrable fun x => by
    --> x : Fin 6 → Space
    --> ⊢ (b_rep - l_C) * ψ x ^ 2 + ∑ i, v1 (x i) * ψ x ^ 2 + ∑ i, ∑ i_1 < i, vs ‖x i - x i_1‖ * ψ x ^ 2 ≤ (fun x => (molecule 6 3 nuclei).potential x * ψ x ^ 2) x
    simp only [← sum_mul, ← add_mul]; /-> ⊢ (b_rep - l_C + ∑ i, v1 (x i) + ∑ i, ∑ i_1 < i, vs ‖x i - x i_1‖) * ψ x ^ 2 ≤ … -/ exact mul_le_mul_of_nonneg_right (pot_le hp x) (sq_nonneg _)
  --> P : ∫ (x : Fin 6 → Space), (b_rep - l_C) * ψ x ^ 2 + ∑ i, v1 (x i) * ψ x ^ 2 + ∑ i, ∑ i_1 < i, vs ‖x i - x i_1‖ * ψ x ^ 2 ≤ ∫ (x : Fin 6 → Space), (molecule 6 3 nuclei).potential x * ψ x ^ 2
  rw [integral_add (i0.fun_add j1) j3, integral_add i0 j1, integral_const_mul, n, integral_finsetSum _ fun i _ => i1 i, integral_finsetSum _ fun i _ => j2 i] at P
  --> P : ((b_rep - l_C) * 1 + ∑ i, ∫ (a : Config 6), v1 (a i) * ψ a ^ 2) + ∑ i, ∫ (a : Config 6), ∑ i_1 < i, vs ‖a i - a i_1‖ * ψ a ^ 2 ≤ …
  simp only [fun i => integral_finsetSum (Iio i) fun j _ => i2 i j] at P
  --> P : … + ∑ x, ∑ i < x, ∫ (a : Config 6), vs ‖a x - a i‖ * ψ a ^ 2 ≤ …
  rw [energy_eq W hψ.trial]; simp only [show ∀ i, (molecule 6 3 nuclei).mass i = 1 from fun _ => rfl, mul_one]
  --> ⊢ b_rep - l_C - s_0 ≤ ∑ x, (∫ (x_1 : Config 6), gradSqOf x ψ x_1) / 2 + ∫ (x : Fin 6 → Space), (molecule 6 3 nuclei).potential x * ψ x ^ 2
  have O := add_spins (one_lift hb ho hP hψ 0) (one_lift hb ho hP hψ 1)
  --> O : ∑ I ∈ range 4, AA I 0 (Fock.embed 3 ψ) + ∑ I ∈ range 4, AA I 1 (Fock.embed 3 ψ) ≤ ∑ i, ((∫ (x : Config 6), gradSqOf i ψ x) / 2 + ∫ (x : Config 6), v1 (x i) * ψ x ^ 2)
  rw [sum_add_distrib] at O
  --> O : … ≤ ∑ x, (∫ (x_1 : Config 6), gradSqOf x ψ x_1) / 2 + ∑ x, ∫ (x_1 : Config 6), v1 (x_1 x) * ψ x_1 ^ 2
  have Q := sum_pairs_by_spin 3 fun i j : Fin 6 => ∫ x, vs ‖x i - x j‖ * ψ x ^ 2
  --> Q : ∑ i, ∑ j < i, ((∫ (x : Fin 6 → Space), vs ‖x i - x j‖ * ψ x ^ 2) + ∫ (x : Fin 6 → Space), vs ‖x j - x i‖ * ψ x ^ 2) = ∑ s ∈ range 2, ∑ t ∈ range 2, ∑ i with spin 3 i = s, ∑ j with spin 3 j = t ∧ j ≠ i, ∫ (x : Fin 6 → Space), vs ‖x i - x j‖ * ψ x ^ 2
  have sw : ∑ i : Fin 6, ∑ j ∈ Iio i, ∫ x, vs ‖x j - x i‖ * ψ x ^ 2 = ∑ i : Fin 6, ∑ j ∈ Iio i, ∫ x, vs ‖x i - x j‖ * ψ x ^ 2 :=
    sum_congr rfl fun i _ => sum_congr rfl fun j _ => by congr 1; ext x; /-> i : Fin 6;  x✝¹ : i ∈ univ;  j : Fin 6;  x✝ : j ∈ Iio i;  x : Fin 6 → Space  ⊢ vs ‖x j - x i‖ * ψ x ^ 2 = vs ‖x i - x j‖ * ψ x ^ 2 -/ rw [norm_sub_rev]
  simp only [sum_add_distrib, sw, sum_range_succ, sum_range_zero] at Q O
  --> O : 0 + AA 0 0 (Fock.embed 3 ψ) + AA 1 0 (Fock.embed 3 ψ) + AA 2 0 (Fock.embed 3 ψ) + AA 3 0 (Fock.embed 3 ψ) + (0 + AA 0 1 (Fock.embed 3 ψ) + AA 1 1 (Fock.embed 3 ψ) + AA 2 1 (Fock.embed 3 ψ) + AA 3 1 (Fock.embed 3 ψ)) ≤ …
  have L := pair_lift hp h hP hψ
  --> L : ∀ (s t : ℕ), (S4 fun p q r u => l_K 1 p q r u * spinRdm₂ 3 ψ s t (ev (orb p)) (ev (orb q)) (ev (orb r)) (ev (orb u))) - ∑ I ∈ range 3, inner ℝ (RV I s t (Fock.embed 3 ψ)) (RV I s t (Fock.embed 3 ψ)) / p_kap I ≤ ∑ i with spin 3 i = s, ∑ j with spin 3 j = t ∧ j ≠ i, ∫ (x : Config 6), vs ‖x i - x j‖ * ψ x ^ 2
  simp only [sum_range_succ, sum_range_zero] at L
  --> L : ∀ (s t : ℕ), … - (0 + inner ℝ (RV 0 s t (Fock.embed 3 ψ)) (RV 0 s t (Fock.embed 3 ψ)) / p_kap 0 + inner ℝ (RV 1 s t (Fock.embed 3 ψ)) (RV 1 s t (Fock.embed 3 ψ)) / p_kap 1 + inner ℝ (RV 2 s t (Fock.embed 3 ψ)) (RV 2 s t (Fock.embed 3 ψ)) / p_kap 2) ≤ …
  have R (I) (hI : I < 3) := fun s t => RV_le h hI (hp.2.2.2.2.1 I hI) s t (Fock.embed 3 ψ)
  --> R : ∀ I < 3, ∀ (s t : ℕ), inner ℝ (RV I s t (Fock.embed 3 ψ)) (RV I s t (Fock.embed 3 ψ)) / p_kap I ≤ AA I s (Fock.embed 3 ψ) + AA I t (Fock.embed 3 ψ)
  have R0 (I s P) : inner ℝ (RV I s s P) (RV I s s P) / p_kap I = 0 := by simp [RV]
  have L0 := L 0 0; have L1 := L 1 1; simp only [R0] at L0 L1
  --> L0 : (S4 fun p q r u => l_K 1 p q r u * spinRdm₂ 3 ψ 0 0 (ev (orb p)) (ev (orb q)) (ev (orb r)) (ev (orb u))) - (0 + 0 + 0 + 0) ≤ ∑ i with spin 3 i = 0, ∑ j with spin 3 j = 0 ∧ j ≠ i, ∫ (x : Config 6), vs ‖x i - x j‖ * ψ x ^ 2
  --> L1 : (S4 fun p q r u => l_K 1 p q r u * spinRdm₂ 3 ψ 1 1 (ev (orb p)) (ev (orb q)) (ev (orb r)) (ev (orb u))) - (0 + 0 + 0 + 0) ≤ ∑ i with spin 3 i = 1, ∑ j with spin 3 j = 1 ∧ j ≠ i, ∫ (x : Config 6), vs ‖x i - x j‖ * ψ x ^ 2
  obtain ⟨m, m1, m2⟩ := exists_spinOrbitals (n := 2 * p_M) (· % 2) (f := fun p => ev (orb (p / 2))) (show 3 ≤ 6 by omega) hP hψ.trial.rapid n (fun _ _ => rp _) (by
    --> ⊢ psd (2 * p_M) fun p q => SpinOrbitals.δ p q - SpinOrbitals.δ (p % 2) (q % 2) * ∫ (y : Space), ev (orb (p / 2)) y * ev (orb (q / 2)) y
    simp only [← Sf_ap, lS]; /-> ⊢ psd (2 * p_M) fun p q => SpinOrbitals.δ p q - SpinOrbitals.δ (p % 2) (q % 2) * l_S (p / 2) (q / 2) -/ exact h.2.2.2.2.1)
  --> m : SpinOrbitals (fun x => x % 2) (spinCount 6 3)
  --> m1 : ∀ p < 2 * p_M, ∀ q < 2 * p_M, p % 2 = q % 2 → m.γ p q = spinRdm₁ 3 ψ (p % 2) (ev (orb (p / 2))) (ev (orb (q / 2)))
  --> m2 : ∀ p < 2 * p_M, ∀ q < 2 * p_M, ∀ r < 2 * p_M, ∀ s < 2 * p_M, p % 2 = r % 2 → q % 2 = s % 2 → m.Γ p q r s = spinRdm₂ 3 ψ (p % 2) (q % 2) (ev (orb (p / 2))) (ev (orb (q / 2))) (ev (orb (r / 2))) (ev (orb (s / 2)))
  have S := sdp m
  --> S : 0 ≤ (s_0 + S2 fun p r => s_1 p r * g1 m p r) + S4 fun p q r s => s_2 p q r s * g2 m p q r s
  have d0 (p) : so p 0 / 2 = p := by unfold so; /-> ⊢ (2 * p + 0) / 2 = p -/ omega
  have d1 (p) : so p 1 / 2 = p := by unfold so; /-> ⊢ (2 * p + 1) / 2 = p -/ omega
  have b0 {p} (h : p ∈ range p_M) : so p 0 < 2 * p_M := by unfold so; simp at h; /-> h : p < p_M  ⊢ 2 * p + 0 < 2 * p_M -/ omega
  have b1 {p} (h : p ∈ range p_M) : so p 1 < 2 * p_M := by unfold so; simp at h; /-> h : p < p_M  ⊢ 2 * p + 1 < 2 * p_M -/ omega
  have G1 : S2 (fun p r => s_1 p r * g1 m p r) ≤ AA 3 0 (Fock.embed 3 ψ) + AA 3 1 (Fock.embed 3 ψ) := by
    have k (s) := Fock.sum_inner_nonneg h.2.2.2.2.2.2.1 fun p => de s (orb p) (Fock.embed 3 ψ)
    --> k : ∀ (s : ℕ), 0 ≤ ∑ i ∈ range p_M, ∑ j ∈ range p_M, (l_A 3 i j - s_1 i j) * inner ℝ ((de s (orb i)) (Fock.embed 3 ψ)) ((de s (orb j)) (Fock.embed 3 ψ))
    refine sub_nonneg.1 ((add_nonneg (k 0) (k 1)).trans_eq ?_)
    --> ⊢ ∑ i ∈ range p_M, ∑ j ∈ range p_M, (l_A 3 i j - s_1 i j) * inner ℝ ((de 0 (orb i)) (Fock.embed 3 ψ)) ((de 0 (orb j)) (Fock.embed 3 ψ)) + ∑ i ∈ range p_M, ∑ j ∈ range p_M, (l_A 3 i j - s_1 i j) * inner ℝ ((de 1 (orb i)) (Fock.embed 3 ψ)) ((de 1 (orb j)) (Fock.embed 3 ψ)) = … - S2 fun p r => s_1 p r * g1 m p r
    simp only [AA, S2, ho.2.2.2.2.1.2.1, uu, if_true, ← sum_add_distrib, ← sum_sub_distrib, de, Fock.inner_destroy₁ _ hP hψ.trial.rapid (rp _) (rp _)]
    --> ⊢ ∑ x ∈ range p_M, ∑ x_1 ∈ range p_M, ((l_A 3 x x_1 - s_1 x x_1) * spinRdm₁ 3 ψ 0 (ev (orb x)) (ev (orb x_1)) + (l_A 3 x x_1 - s_1 x x_1) * spinRdm₁ 3 ψ 1 (ev (orb x)) (ev (orb x_1))) = ∑ x ∈ range p_M, ∑ x_1 ∈ range p_M, (l_A 3 x x_1 * spinRdm₁ 3 ψ 0 (ev (orb x)) (ev (orb x_1)) + l_A 3 x x_1 * spinRdm₁ 3 ψ 1 (ev (orb x)) (ev (orb x_1)) - s_1 x x_1 * g1 m x x_1)
    refine sum_congr rfl fun p a => sum_congr rfl fun q b => ?_
    --> p : ℕ;  a : p ∈ range p_M;  q : ℕ;  b : q ∈ range p_M
    --> ⊢ (l_A 3 p q - s_1 p q) * spinRdm₁ 3 ψ 0 (ev (orb p)) (ev (orb q)) + (l_A 3 p q - s_1 p q) * spinRdm₁ 3 ψ 1 (ev (orb p)) (ev (orb q)) = l_A 3 p q * spinRdm₁ 3 ψ 0 (ev (orb p)) (ev (orb q)) + l_A 3 p q * spinRdm₁ 3 ψ 1 (ev (orb p)) (ev (orb q)) - s_1 p q * g1 m p q
    simp only [g1, m1, b0, b1, a, b, so0, so1, d0, d1]; /-> ⊢ … = … - s_1 p q * (spinRdm₁ 3 ψ 0 (ev (orb p)) (ev (orb q)) + spinRdm₁ 3 ψ 1 (ev (orb p)) (ev (orb q))) -/ ring
  let F (s t) := S4 fun p q r u => l_K 1 p q r u * spinRdm₂ 3 ψ s t (ev (orb p)) (ev (orb q)) (ev (orb r)) (ev (orb u))
  have G2 : 2 * S4 (fun p q r s => s_2 p q r s * g2 m p q r s) = F 0 0 + F 0 1 + F 1 0 + F 1 1 := by
    rw [two_mul]; conv_lhs => arg 2; rw [S4_12, S4_34]
    --> ⊢ ((S4 …) + S4 fun p q r s => s_2 q p s r * g2 m q p s r) = F 0 0 + F 0 1 + F 1 0 + F 1 1
    simp only [F, ← S4_add]
    refine sum_congr rfl fun p a => sum_congr rfl fun q b => sum_congr rfl fun r c => sum_congr rfl fun s d => ?_
    --> p : ℕ;  a : p ∈ range p_M;  q : ℕ;  b : q ∈ range p_M;  r : ℕ;  c : r ∈ range p_M;  s : ℕ
    --> d : s ∈ range p_M  ⊢ (long)
    beta_reduce; rw [g2_swap m q]
    --> ⊢ s_2 p q r s * g2 m p q r s + s_2 q p s r * g2 m p q r s = l_K 1 p q r s * spinRdm₂ 3 ψ 0 0 (ev (orb p)) (ev (orb q)) (ev (orb r)) (ev (orb s)) + l_K 1 p q r s * spinRdm₂ 3 ψ 0 1 (ev (orb p)) (ev (orb q)) (ev (orb r)) (ev (orb s)) + l_K 1 p q r s * spinRdm₂ 3 ψ 1 0 (ev (orb p)) (ev (orb q)) (ev (orb r)) (ev (orb s)) + l_K 1 p q r s * spinRdm₂ 3 ψ 1 1 (ev (orb p)) (ev (orb q)) (ev (orb r)) (ev (orb s))
    simp only [g2, m2, b0, b1, a, b, c, d, so0, so1, d0, d1, l_K, l_2, one_ne_zero, if_false]; ring
  simp only [F] at G2
  linarith [L 0 1, L 1 0, R 0 (by omega) 0 1, R 0 (by omega) 1 0, R 1 (by omega) 0 1, R 1 (by omega) 1 0, R 2 (by omega) 0 1, R 2 (by omega) 1 0]
end W
end
end

-- Module Main
def Main.Facts : Prop :=
  ((-(16.195596 : ℝ)) ≤ (((Numerics.«b_rep» - Numerics.«l_C») - Numerics.«s_0»))) ∧
  True
theorem Facts.Up (h : _root_.Facts) : Up.Facts :=
  ⟨h.1, h.2.1, trivial⟩
theorem Facts.UpV (h : _root_.Facts) : UpV.Facts :=
  ⟨h.2.2.1, trivial⟩
theorem Facts.Pair (h : _root_.Facts) : Pair.Facts :=
  ⟨h.2.2.2.1, h.2.2.2.2.1, h.2.2.2.2.2.1, h.2.2.2.2.2.2.1, h.2.2.2.2.2.2.2.1, trivial⟩
theorem Facts.One (h : _root_.Facts) : One.Facts := …  -- left out, as it's much like another proof
theorem Facts.Low (h : _root_.Facts) : Low.Facts :=
  ⟨h.2.2.2.2.2.2.2.2.2.2.2.2.2.2.2.1, h.2.2.2.2.2.2.2.2.2.2.2.2.2.2.2.2.1, h.2.2.2.2.2.2.2.2.2.2.2.2.2.2.2.2.2.1, h.2.2.2.2.2.2.2.2.2.2.2.2.2.2.2.2.2.2.1, h.2.2.2.2.2.2.2.2.2.2.2.2.2.2.2.2.2.2.2.1, h.2.2.2.2.2.2.2.2.2.2.2.2.2.2.2.2.2.2.2.2.1, h.2.2.2.2.2.2.2.2.2.2.2.2.2.2.2.2.2.2.2.2.2.1, trivial⟩
theorem Facts.Main (h : _root_.Facts) : Main.Facts :=
  ⟨h.2.2.2.2.2.2.2.2.2.2.2.2.2.2.2.2.2.2.2.2.2.2.1, trivial⟩
section
theorem main : Facts → Claim (-16.195596) ∧ ¬Claim (-16.149370) := fun h =>
  ⟨le_trans h.Main.1 (W.lower h.Pair h.One h.Low), not_le.2 (W.upper h.Up h.UpV.1)⟩
end
```
